# The two-dimensional Wigner crystal: bounds proved in Lean

## Problem

I want rigorous lower and upper bounds on the ground-state energy of the two-dimensional electron gas at a density low enough that it forms a Wigner crystal, in hartree per electron. There is one electron for each 60° rhombus of side 76.18 bohr, so the Wigner–Seitz radius is 40 bohr. You may not assume that the electrons form a lattice. The electrons are nonrelativistic, have spin 1/2 and repel as 1/r, and a rigid, uniform positive background makes the system neutral. The energy includes the background's own. The n² electrons move in a plane, and the background covers n × n cells of it, in the limit of large n.

## Result

The exact value is between -0.025378776 and -0.024257415. The gap is 4.4% of its size.

## The claim in Lean 4

```lean
import Mathlib

open MeasureTheory

abbrev Space := EuclideanSpace ℝ (Fin 2)

/-- `ψ` is a normalised state of `N` electrons, of which the first `up` have spin up. -/
def IsState (N up : ℕ) (ψ : (Fin N → Space) → ℝ) : Prop :=
  ContDiff ℝ (⊤ : ℕ∞) ψ ∧ HasCompactSupport ψ ∧
    (∀ i j : Fin N, i ≠ j → (i.val < up ↔ j.val < up) → ∀ x, ψ (x ∘ Equiv.swap i j) = -ψ x) ∧
    ∫ x, ψ x ^ 2 = 1

noncomputable def kinetic {N : ℕ} (ψ : (Fin N → Space) → ℝ) : ℝ :=
  1 / 2 * ∫ x, ∑ i, ∑ k, fderiv ℝ ψ x (Pi.single i (EuclideanSpace.single k 1)) ^ 2

/-- The mean energy of `ψ`, if particles at `x` have the potential energy `V x`. -/
noncomputable def energy {N : ℕ} (V ψ : (Fin N → Space) → ℝ) : ℝ :=
  kinetic ψ + ∫ x, V x * ψ x ^ 2

/-- The edges of a cell, which has one electron and a unit of uniform positive charge. -/
noncomputable def edge : Fin 2 → Space :=
  ![!₂[76.18, 0], !₂[38.09, 38.09 * √3]]

/-- The electric potential at `r` of the positive charge in `n` cells along each edge. -/
noncomputable def background (n : ℕ) (r : Space) : ℝ :=
  ∫ t in Set.Icc (0 : Fin 2 → ℝ) (fun _ => n), 1 / ‖r - ∑ k, t k • edge k‖

/-- The Coulomb energy of electrons at `x` and of that positive charge. -/
noncomputable def coulomb {N : ℕ} (n : ℕ) (x : Fin N → Space) : ℝ :=
  (∑ i, ∑ j ∈ Finset.Iio i, 1 / ‖x i - x j‖) - (∑ i, background n (x i)) +
    (∫ t in Set.Icc (0 : Fin 2 → ℝ) (fun _ => n), background n (∑ k, t k • edge k)) / 2

/-- At every large enough size, every state's energy per electron is at least `bound`. -/
def Claim (bound : ℝ) : Prop :=
  ∀ᶠ n : ℕ in Filter.atTop, ∀ ψ, IsState (n ^ 2) (n ^ 2 / 2) ψ →
    n ^ 2 * bound ≤ energy (coulomb n) ψ
```

## Numerical facts

These assertions were checked in ball arithmetic. The proof assumes them, as the proposition `Facts` about exact real numbers, with their definitions in the namespace `Numerics`. A body of `...` stands for an array in the certificate.

```python
bits = 512
LOW = -0.025378776
UPP = -0.024257415
# Lower bound: a chain of Hamiltonians, each compared with the one before by the third-moment sum rule.
def ip(i: Nat) -> Nat: ...
def rp(i: Nat) -> Real: ...
def vdat(t: Nat, n: Nat) -> Real: ...
def cdat(m: Nat, w: Nat, n: Nat) -> Real: ...
def eps(t: Nat) -> Real: ...
def gk(i: Nat) -> Real: ...
def gr(i: Nat) -> Real: ...
def gf(i: Nat) -> Real: ...
def ordk(i: Nat) -> Nat: ...
def ordr(i: Nat) -> Nat: ...
def ordf(i: Nat) -> Nat: ...
def sj(i: Nat) -> Real: ...
Dc = ip(0)+1
Dv = ip(1)
Ms = ip(2)
Sub = ip(3)
Nt = Sub*Ms
Nk = ip(4)
Nr = ip(5)
Nf = ip(6)
Nj = ip(7)
th = rp(1)
dens = 1/(76.18*38.09*sqrt(3))
ci = 2/sqrt(pi)
@table(Dv+Dc)
def ex(j: Nat) -> Real:
    return rp(0)*(real(j)+1)
@table(Dc)
def ek(j: Nat) -> Real:
    return 1/(4*ex(j))
@table(Dv, Dv)
def jac(n: Nat, j: Nat) -> Real:
    return (-1.0)**(n+j)*choose(n,j)*choose(n+j+1,n)
@table(Nt+1, Dv)
def Vc(t: Nat, j: Nat) -> Real:
    return sum(vdat(t,n)*jac(n,j) for n in range(Dv))
@table(Ms, 2, Dc)
def Cc(m: Nat, w: Nat, j: Nat) -> Real:
    return sum(cdat(m,w,n)*jac(n,j) for n in range(Dc))
@table(Ms, 2, Dc)
def Ck(m: Nat, w: Nat, j: Nat) -> Real:
    return Cc(m,w,j)/(4*pi*ex(j))
@table(Ms, 4)
def mo(m: Nat, p: Nat) -> Real:
    return sum(Cc(m,0,j)*ex(j)**p for j in range(Dc))
@table(Ms)
def mass(m: Nat) -> Real:
    return sum(Cc(m,1,j)*(pi/ex(j)) for j in range(Dc))
def kx(i: Nat, w: Nat, m: Nat) -> Real:
    return Ck(m,w,i)*exp(-ek(i)*gk(Nk))
@table(Nk, Dc)
def ekx(i: Nat, j: Nat) -> Real:
    return exp(-ek(j)*gk(i))
@table(200)
def ifac(p: Nat) -> Real:
    return 1/factorial(p)
@table(Ms, 2, Dc, 100)
def Ckp(m: Nat, w: Nat, j: Nat, p: Nat) -> Real:
    return Ck(m,w,j)*(-ek(j))**p*ifac(p)
def Tk(i: Nat, m: Nat, w: Nat, p: Nat) -> Real:
    return sum(Ckp(m,w,j,p)*ekx(i,j) for j in range(Dc))*(gk(i+1)-gk(i))**p
@table(Nk, Ms, 2)
def lk(i: Nat, m: Nat, w: Nat) -> Real:
    return Tk(i,m,w,0)-sum(abs(Tk(i,m,w,p+1)) for p in range(ordk(i)))-sum(abs(Ckp(m,w,j,ordk(i)+1)*ekx(i,j)) for j in range(Dc))*abs((gk(i+1)-gk(i))**(ordk(i)+1))
@table(Ms)
def gain(m: Nat) -> Real:
    return sum(lk(i,m,0)*exp(log(lk(i,m,1)/(4*lk(i,m,0)))/3)**2*(gk(i+1)**2-gk(i)**2)/2 for i in range(Nk))
assert 0 < rp(0) and gk(0) == 0 and all(gk(i) < gk(i+1) for i in range(Nk)) and all(0 < lk(i,m,w) for m in range(Ms) for w in range(2) for i in range(Nk))
assert all(0 < gain(m) and 0 <= mo(m,2) and 0 <= mass(m) and all(sum(abs(kx(j,w,m)) for j in range(ip(0))) <= kx(ip(0),w,m) for w in range(2)) for m in range(Ms))
@table(3, Dc, Dv)
def kern(d: Nat, i: Nat, l: Nat) -> Real:
    return 8*ex(i)*ex(l)*(1.0 if d == 0 else -(ex(i)+ex(l)) if d == 1 else 2*ex(i)*ex(l))
@table(Nt, 3, Dv+Dc)
def res(t: Nat, d: Nat, j: Nat) -> Real:
    return ((((1+96*mo(t//Sub,2)+16*mo(t//Sub,1)*ex(j))*Vc(t+1,j)-Vc(t,j)) if d == 0 else -(16*mo(t//Sub,1)*ex(j)**2*Vc(t+1,j)) if d == 1 else 0) if j < Dv else 0)-((2*Cc(t//Sub,1,j) if d == 0 else 0) if j < Dc else 0)-2*sum((Cc(t//Sub,0,i)*Vc(t+1,j-i-1)*kern(d,i,j-i-1) if i < j and j-i-1 < Dv else 0) for i in range(Dc))
def Wt(s: Real) -> Real:
    return 1/(1+s/640000)**2
def tol(t: Nat) -> Real:
    return (1+96*mo(t//Sub,2)-96*mo(t//Sub,1)/640000)*eps(t+1)-eps(t)
def rbad(i: Nat) -> Nat:
    s = gr(i)
    h = gr(i+1)-gr(i)
    P = ordr(i)
    @table(Dv+Dc, P+2)
    def E(j: Nat, p: Nat) -> Real:
        return exp(-ex(j)*s)*(-ex(j)*h)**p/factorial(p)
    def low(t: Nat) -> Real:
        @table(3, P+3)
        def T(d: Nat, p: Nat) -> Real:
            return sum(res(t,d,j)*E(j,p) for j in range(Dv+Dc)) if p < P+1 else 0
        def U(p: Nat) -> Real:
            return T(0,p)+s*T(1,p)+s**2*T(2,p)+(0 if p < 1 else h*(T(1,p-1)+2*s*T(2,p-1)))+(0 if p < 2 else h**2*T(2,p-2))
        return U(0)-sum(abs(U(p+1)) for p in range(P+2))-sum(gr(i+1)**d*sum(abs(res(t,d,j)*E(j,P+1)) for j in range(Dv+Dc)) for d in range(3))
    return sum((0 if -tol(t)*Wt(gr(i+1)) <= low(t) else 1) for t in range(Nt))
assert gr(0) == 0 and 4 <= rp(0)*gr(Nr) and all(gr(i) < gr(i+1) and rbad(i) == 0 for i in range(Nr))
assert eps(0) == 0 and all(Vc(0,j) == 0 for j in range(Dv)) and all(0 <= eps(t+1) and 0 <= tol(t) and sum(gr(Nr)**d*sum(abs(res(t,d,j))*exp(-ex(j)*gr(Nr)) for j in range(Dv+Dc)) for d in range(3)) <= tol(t)*Wt(gr(Nr)) for t in range(Nt))
@table(Nt+1)
def ut(t: Nat) -> Real:
    return pi*dens if t == 0 else (ut(t-1)+2*dens*mass((t-1)//Sub))/(1+96*mo((t-1)//Sub,2))
@table(Nt+1)
def et(t: Nat) -> Real:
    return 0 if t == 0 else (et(t-1)+6*(pi*gain((t-1)//Sub))-192*mo((t-1)//Sub,3))/(1+96*mo((t-1)//Sub,2))
@table(Dv+Nj)
def fa(j: Nat) -> Real:
    return ex(j) if j < Dv else (sj(j-Dv)**2+sj(j-Dv)*sj(j-Dv+1)+sj(j-Dv+1)**2)/3
@table(Dv+Nj)
def fc(j: Nat) -> Real:
    return -Vc(Nt,j) if j < Dv else (1-th)*(ci*(sj(j-Dv+1)-sj(j-Dv)))
def lf(i: Nat) -> Real:
    @table(Dv+Nj)
    def E(j: Nat) -> Real:
        return exp(-fa(j)*gf(i))
    def T(p: Nat) -> Real:
        return sum(fc(j)*(-fa(j))**p*ifac(p)*E(j) for j in range(Dv+Nj))*(gf(i+1)-gf(i))**p
    return T(0)-sum(abs(T(p+1)) for p in range(ordf(i)))-sum(abs(fc(j)*(-fa(j))**(ordf(i)+1)*ifac(ordf(i)+1)*E(j)) for j in range(Dv+Nj))*abs((gf(i+1)-gf(i))**(ordf(i)+1))
ftol = ci*th/1600-eps(Nt)
assert gf(0) == 0 and 0 <= ftol and all(0 <= fa(j) and 4 <= fa(j)*gf(Nf) for j in range(Dv+Nj)) and 0 < gf(Nf) and sum(abs(fc(j))*exp(-fa(j)*gf(Nf)) for j in range(Dv+Nj)) <= ftol*Wt(gf(Nf)) and all(gf(i) < gf(i+1) and -ftol*Wt(gf(i+1)) <= lf(i) for i in range(Nf))
assert 0 < sj(0) and all(sj(i) < sj(i+1) for i in range(Nj)) and 0 <= th and th <= 1 and ut(Nt) <= ci*(pi*dens)/sj(0) and LOW < show((et(Nt)+ut(Nt)-(sum(Vc(Nt,j) for j in range(Dv))+eps(Nt))-ci*(sj(0)+pi*dens*(1/sj(0)+400*th)))/2)
# Upper bound: a correlated Gaussian crystal with cutoffs that keep equal spins in order.
def kd(i: Nat, p: Nat, k: Nat) -> Real: ...
def rho(t: Nat) -> Real: ...
def xp(t: Nat) -> Real: ...
def gu(i: Nat) -> Real: ...
def wd(i: Nat) -> Nat:
    return 7 if i < 2 else 33
def dz(i: Nat, j: Nat, x: Real, y: Real) -> Real:
    return sum((sum(kd(i,p,k)*kd(j,q,k) for k in range(2)) if real(p//wd(i)) == x+real(q//wd(j)) and real(p%wd(i)) == y+real(q%wd(j)) else 0) for p in range(wd(i)*wd(i)) for q in range(wd(j)*wd(j)))
def gram(m: Nat, k: Nat, x: Real, y: Real) -> Real:
    return 2*dz(m,k,0,0)-dz(m,k,x,y)-dz(m,k,-x,-y)
@table(2, 2, 13, 13)
def gm(m: Nat, k: Nat, x: Nat, y: Nat) -> Real:
    return gram(m,k,real(x)-6,real(y)-6)
gfar = 2*dz(0,0,0,0)
def bt(t: Nat) -> Real:
    return 1.0 if t == 0 else 0
def wall(t: Nat) -> Real:
    return 76.18 if t == 0 else 38.09*sqrt(3) if t == 1 else 150
def ld(t: Nat, m: Nat, x: Real, y: Real) -> Real:
    return dz(t%2,m,x,y)-bt(t)*dz(t%2,m,x-1,y)
def lvar(t: Nat) -> Real:
    return rho(t)**2*(ld(t,t%2,0,0)-bt(t)*ld(t,t%2,1,0))
def mil(v: Real, t: Real) -> Real:
    return exp(-t**2/(2*v))*v/t/sqrt(2*pi*v)
dl = 390*sum(xp(t) for t in range(3))
lam = 1/(1-2*dl)
@table(2)
def Qm(m: Nat) -> Real:
    return sum(2*xp(t)*rho(t)**2*sum(ld(t,m,real(x)-7,real(y)-7)**2 for x in range(15) for y in range(15)) for t in range(3))
Kc = (lam-1)*rp(2)+16*(Qm(0)+Qm(1))
assert 2*dl < 1 and all(0 <= xp(t) and 0 < rho(t) and 0 < rho(t)*wall(t)-2.001 and 0 < lvar(t) and mil(lvar(t),rho(t)*wall(t)-2.001) <= xp(t)*(1-dl) for t in range(3))
assert 1 <= lam and 0 <= Kc and (lam-1)*rp(2) <= Kc and 0 < gfar and 2*gfar <= rp(2) and dz(1,1,0,0) == dz(0,0,0,0) and dz(0,1,0,0) == 0 and all((x == 6 and y == 6) or (0 < gm(0,0,x,y) and 0 < gm(0,0,x,y)*gm(1,1,x,y)-gm(0,1,x,y)**2 and gm(0,0,x,y)+gm(1,1,x,y) <= rp(2)) for x in range(13) for y in range(13))
assert rp(3) < 1 and all(sum(abs(dz(k,m+2,real(x)-19-13,real(y)-19-13)-(1.0 if real(x)-19 == 0 and real(y)-19 == 0 and k == m else 0)) for k in range(2) for x in range(39) for y in range(39)) <= rp(3) and sqrt(dz(m+2,m+2,0,0)) <= rp(4) for m in range(2))
kin = sum((sqrt(dz(m+2,m+2,0,0))+rp(3)*(rp(4)/(1-rp(3))))**2/4+sum(2*xp(t)*rho(t)**2*((2+2*bt(t)**2) if t%2 == m else 0) for t in range(3)) for m in range(2))
hh3 = 38.09*sqrt(3)
def eg(p: Real, b: Real, g: Real, x: Real, y: Real, a: Real) -> Real:
    d = (1+2*a*p)*(1+2*a*g)-(2*a*b)**2
    return exp(-a*((1+2*a*g)*x**2-4*a*b*x*y+(1+2*a*p)*y**2)/d)/sqrt(d)
def Gz(a: Real, x: Real, y: Real) -> Real:
    return exp(-a*(76.18**2*(x**2+x*y+y**2)))
def Nc(a: Real) -> Real:
    return sum((0 if x == 6 and y == 6 else eg(gm(0,0,x,y),gm(0,1,x,y),gm(1,1,x,y),76.18*(real(x)-6)+38.09*(real(y)-6),hh3*(real(y)-6),a)) for x in range(13) for y in range(13))
def Nb(a: Real) -> Real:
    return sum(Gz(a,real(x)-6,real(y)-6) for x in range(13) for y in range(13))
def Ni(a: Real) -> Real:
    return Nb(a/(1+2*a*gfar))/(1+2*a*gfar)
Ng = ip(8)
aone = (37/4096)**2
tone = aone/(1+2*aone*gfar)
far = pi*dens-(lam/(2*gfar)+Kc*aone**2)*(pi*dens/tone+0.000001-Nb(tone))
@table(Ng+2)
def tc(i: Nat) -> Real:
    return Nc(gu(i)**2)
@table(Ng+2)
def ti(i: Nat) -> Real:
    return lam*Ni(gu(i)**2)
@table(Ng+2)
def tb(i: Nat) -> Real:
    return Nb(gu(i)**2)
def tl(i: Nat) -> Real:
    return (lam-1)*tb(i)+far*(1/gu(i)**2)
def cvb(i: Nat, ua: Real, ub: Real, lb: Real, lc: Real) -> Real:
    return max(ua-lb+(gu(i+1)**2-gu(i)**2)*((lc-lb)/(gu(i+2)**2-gu(i+1)**2)),ub-lb)
def ebd(i: Nat) -> Real:
    k = Kc*gu(i+1)**2
    return (lam-1)+(cvb(i,lam*tc(i),lam*tc(i+1),ti(i+1),ti(i+2))+(2*lam+Kc)*0.000001+Kc*(pi*dens) if gu(i+1) <= 37/4096 else cvb(i,lam*tc(i)+k*tb(i),lam*tc(i+1)+k*tb(i+1),tl(i+1),tl(i+2))-k)
ctail = sum((0 if x == 6 and y == 6 else lam*(1/(2*sqrt(gm(0,0,x,y)*gm(1,1,x,y)-gm(0,1,x,y)**2)))+Kc) for x in range(13) for y in range(13))-far
assert 0 <= far and gu(0) <= 0.000000000000000001 and 37/4096 <= gu(Ng) and 0 < gu(0) and all(0.000000000000000001 <= gu(i+1) and 0 < gu(i) and gu(i) < gu(i+1) and gu(i+1) < gu(i+2) and (gu(i+1) <= 37/4096 or 37/4096 <= gu(i)) for i in range(Ng))
def gv(i: Nat) -> Real:
    return max(gu(i),0.000000000000000001)
assert show(kin/2+ci*((sum(ebd(i)*(gv(i+1)-gv(i)) for i in range(Ng))+ctail/gv(Ng))/2+0.000000003)) < UPP
```

The certificate's arrays, by value or by size: kd: 4 × 1089 × 2; rho = [0.6343554809439492, 0.7624329129156155, 0.10005]; xp = [1.3305096439677645e-06, 3.8127903017002234e-07, 1.4757103236865572e-24]; gu: 240014; rp = [6.25e-06, 1.38e-05, 663.906161704646, 4.18152966474312e-08, 0.08714899602279191]; ip = [55, 140, 20, 32, 70896, 343, 377, 3000, 240012]; vdat: 641 × 140; cdat: 20 × 2 × 56; eps: 641; gk: 70897; gr: 344; gf: 378; ordk: 70896; ordr: 343; ordf: 377; sj: 3001.

The calls to `show` printed:

```text
[-0.02537877581957766885934706 +/- 4.70e-27]
[-0.02425741553102312151131116 +/- 4.71e-28]
```

## Proof

Comments that start with `-->` or `/->` are Lean's own output: what is new in the first goal and its hypotheses before the next tactic, apart from very long entries. In them, … is a subterm that hasn't changed since that goal or hypothesis was last shown.

```lean
set_option autoImplicit false
set_option maxHeartbeats 1000000
section
open MeasureTheory Real Finset
noncomputable section
section ring
variable {E F : Type} [NormedAddCommGroup E] [NormedSpace ℝ E] [NormedAddCommGroup F] [NormedSpace ℝ F]
variable (E) in
def TA : Subalgebra ℝ (E → ℝ) where
  carrier := {f | f.HasTemperateGrowth}
  mul_mem' := Function.HasTemperateGrowth.mul
  add_mem' := Function.HasTemperateGrowth.add
  algebraMap_mem' := fun c => Function.HasTemperateGrowth.const c
variable (E) in
def Rg : Type := TA E
instance : CommRing (Rg E) := inferInstanceAs (CommRing (TA E))
instance : Algebra ℝ (Rg E) := inferInstanceAs (Algebra ℝ (TA E))
instance : FunLike (Rg E) E ℝ := ⟨fun f => f.1, fun _ _ h => Subtype.ext h⟩
def mkR (f : E → ℝ) (h : f.HasTemperateGrowth) : Rg E := ⟨f,h⟩
def CC : ℝ →+* Rg E := algebraMap ℝ (Rg E)
lemma smC (c : ℝ) (f : Rg E) : c • f = CC c * f := rfl
variable (f g : Rg E) (x v w : E) (c : ℝ)
lemma Rg.tg : Function.HasTemperateGrowth f := f.2
@[ext] lemma Rg.ext (h : ∀ x, f x = g x) : f = g := DFunLike.ext _ _ h
@[simp] lemma mkR_a (f h) : mkR f h x = f x := rfl
@[simp] lemma Rg.add_a : (f+g) x = f x+g x := rfl
@[simp] lemma Rg.sub_a : (f-g) x = f x-g x := rfl
@[simp] lemma Rg.mul_a : (f*g) x = f x*g x := rfl
@[simp] lemma Rg.neg_a : (-f) x = -f x := rfl
@[simp] lemma Rg.zero_a : (0:Rg E) x = 0 := rfl
@[simp] lemma Rg.one_a : (1:Rg E) x = 1 := rfl
@[simp] lemma Rg.smul_a : (c•f) x = c*f x := rfl
@[simp] lemma Rg.pow_a (n : ℕ) : (f^n) x = f x^n := rfl
@[simp] lemma Rg.C_a : (CC c : Rg E) x = c := rfl
@[simp] lemma Rg.sum_a {ι} (s : Finset ι) (f : ι → Rg E) : (∑ i∈s, f i) x = ∑ i∈s, f i x := by
  induction s using Finset.cons_induction <;> simp [*]
@[fun_prop] lemma Rg.diff : Differentiable ℝ f := f.tg.1.differentiable (by simp)
@[fun_prop] lemma Rg.cont : Continuous f := f.diff.continuous
@[fun_prop] lemma Rg.sm : ContDiff ℝ (⊤:ℕ∞) f := f.tg.1
lemma Rg.tg' : (fderiv ℝ f).HasTemperateGrowth :=
  ⟨(contDiff_infty_iff_fderiv.1 f.sm).2, fun n => by simpa only [norm_iteratedFDeriv_fderiv] using f.tg.2 (n+1)⟩
def dd : Rg E →ₗ[ℝ] Rg E where
  toFun f := mkR (fun x => fderiv ℝ f x v) ((ContinuousLinearMap.apply ℝ ℝ v).hasTemperateGrowth.comp f.tg')
  map_add' f g := by ext x; /-> ⊢ (mkR (fun x => (fderiv ℝ (⇑(f + g)) x) v) ⋯) x = (mkR (fun x => (fderiv ℝ (⇑f) x) v) ⋯ + mkR (fun x => (fderiv ℝ (⇑g) x) v) ⋯) x -/ exact congr($(fderiv_add (f.diff x) (g.diff x)) v)
  map_smul' c f := by ext x; /-> ⊢ (mkR (fun x => (fderiv ℝ (⇑(c • f)) x) v) ⋯) x = ((RingHom.id ℝ) c • mkR (fun x => (fderiv ℝ (⇑f) x) v) ⋯) x -/ exact congr($(fderiv_const_smul (f.diff x) c) v)
lemma dd_a : dd v f x = fderiv ℝ f x v := rfl
@[simp] lemma dd_mul : dd v (f*g) = f*dd v g+g*dd v f := by
  ext x; /-> x : E  ⊢ ((dd v) (f * g)) x = (f * (dd v) g + g * (dd v) f) x -/ exact congr($(fderiv_mul (f.diff x) (g.diff x)) v)
@[simp] lemma dd_C : dd v (CC c) = 0 := by
  ext x; change fderiv ℝ (fun _ => c) x v = 0; /-> x : E  ⊢ (fderiv ℝ (fun x => c) x) v = 0 -/ simp
@[simp] lemma dd_zero : dd 0 f = 0 := by ext; /-> x✝ : E  ⊢ ((dd 0) f) x✝ = 0 x✝ -/ simp [dd_a]
lemma dd_add : dd (v+w) f = dd v f+dd w f := by ext; /-> ⊢ ((dd (v + w)) f) x✝ = ((dd v) f + (dd w) f) x✝ -/ simp [dd_a]
lemma dd_sub : dd (v-w) f = dd v f-dd w f := by ext; /-> ⊢ ((dd (v - w)) f) x✝ = ((dd v) f - (dd w) f) x✝ -/ simp [dd_a]
lemma dd_smul : dd (c•v) f = c•dd v f := by ext; /-> ⊢ ((dd (c • v)) f) x✝ = (c • (dd v) f) x✝ -/ simp [dd_a]
lemma dd2 : dd v (dd w f) x = fderiv ℝ (fderiv ℝ f) x v w := by
  change fderiv ℝ (fun x => fderiv ℝ f x w) x v = _
  --> ⊢ (fderiv ℝ (fun x => (fderiv ℝ (⇑f) x) w) x) v = ((fderiv ℝ (fderiv ℝ ⇑f) x) v) w
  rw [fderiv_clm_apply (f.tg'.1.differentiable (by simp) x) (by fun_prop)]; /-> ⊢ (fderiv ℝ (⇑f) x ∘SL fderiv ℝ (fun x => w) x + (fderiv ℝ (fderiv ℝ ⇑f) x).flip w) v = ((fderiv ℝ (fderiv ℝ ⇑f) x) v) w -/ simp
lemma dd_comm : dd v (dd w f) = dd w (dd v f) := by
  ext x; rw [dd2,dd2]
  --> x : E  ⊢ ((fderiv ℝ (fderiv ℝ ⇑f) x) v) w = ((fderiv ℝ (fderiv ℝ ⇑f) x) w) v
  exact second_derivative_symmetric (fun y => (f.diff y).hasFDerivAt) (f.tg'.1.differentiable (by simp) x).hasFDerivAt _ _
def pb (L : F →L[ℝ] E) : Rg F := mkR (f ∘ L) (f.tg.comp L.hasTemperateGrowth)
@[simp] lemma pb_a (L : F →L[ℝ] E) (y) : pb f L y = f (L y) := rfl
@[simp] lemma dd_pb (L : F →L[ℝ] E) (y) : dd y (pb f L) = pb (dd (L y) f) L := by
  ext x; /-> x : F  ⊢ ((dd y) (pb f L)) x = (pb ((dd (L y)) f) L) x -/ exact congr($(((f.diff (L x)).hasFDerivAt.comp x L.hasFDerivAt).fderiv) y)
def Sz : Prop := ∃ s : SchwartzMap E ℝ, ⇑s = ⇑f
def Bd : Prop := ∃ C, ∀ x, |f x| ≤ C
def B1 : Prop := Bd f ∧ ∀ v, Bd (dd v f)
variable {f g}
lemma Bd.add (h : Bd f) (k : Bd g) : Bd (f+g) := by
  obtain ⟨a,h⟩ := h; obtain ⟨b,k⟩ := k
  --> a : ℝ;  h : ∀ (x : E), |f x| ≤ a;  b : ℝ;  k : ∀ (x : E), |g x| ≤ b
  exact ⟨a+b, fun x => (abs_add_le _ _).trans (add_le_add (h x) (k x))⟩
lemma Bd.smul (h : Bd f) : Bd (c•f) := by
  obtain ⟨a,h⟩ := h
  --> a : ℝ;  h : ∀ (x : E), |f x| ≤ a
  exact ⟨|c| *a, fun x => by simp; gcongr; /-> x : E  ⊢ |f x| ≤ a -/ exact h x⟩
lemma B1.add (h : B1 f) (k : B1 g) : B1 (f+g) := ⟨h.1.add k.1, fun v => by simpa using (h.2 v).add (k.2 v)⟩
lemma B1.smul (h : B1 f) : B1 (c•f) := ⟨h.1.smul c, fun v => by simpa using (h.2 v).smul c⟩
lemma B1.sub (h : B1 f) (k : B1 g) : B1 (f-g) := by simpa [sub_eq_add_neg] using h.add (k.smul (-1))
lemma B1.C : B1 (CC c : Rg E) := ⟨⟨|c|, by simp⟩, fun v => ⟨0, by simp⟩⟩
lemma B1.sum {ι} {s : Finset ι} {f : ι → Rg E} (h : ∀ i∈s, B1 (f i)) : B1 (∑ i∈s, f i) :=
  sum_induction _ _ (fun _ _ => B1.add) (by simpa using B1.C (E:=E) 0) h
lemma B1.pb (h : B1 f) (L : F →L[ℝ] E) : B1 (pb f L) :=
  ⟨h.1.imp fun _ h _ => h _, fun v => (h.2 (L v)).imp fun _ h _ => by simpa using h _⟩
lemma Sz.l (h : Sz f) (g) : Sz (g*f) := by
  obtain ⟨s,h⟩ := h
  --> s : SchwartzMap E ℝ;  h : ⇑s = ⇑f
  exact ⟨SchwartzMap.smulLeftCLM ℝ g s, by ext x; /-> x : E  ⊢ ((SchwartzMap.smulLeftCLM ℝ ⇑g) s) x = (g * f) x -/ simp [g.tg,h]⟩
lemma Sz.r (h : Sz f) (g) : Sz (f*g) := mul_comm g f ▸ h.l g
lemma Sz.smul (h : Sz f) : Sz (c•f) := h.l (CC c)
lemma Sz.add (h : Sz f) (k : Sz g) : Sz (f+g) := by
  obtain ⟨s,h⟩ := h; obtain ⟨t,k⟩ := k
  --> s : SchwartzMap E ℝ;  h : ⇑s = ⇑f;  t : SchwartzMap E ℝ;  k : ⇑t = ⇑g
  exact ⟨s+t, by ext x; /-> x : E  ⊢ (s + t) x = (f + g) x -/ simp [h,k]⟩
lemma Sz.sub (h : Sz f) (k : Sz g) : Sz (f-g) := by simpa [sub_eq_add_neg] using h.add (k.smul (-1))
lemma Sz.sum {ι} {s : Finset ι} {f : ι → Rg E} (h : ∀ i, Sz (f i)) : Sz (∑ i∈s, f i) :=
  sum_induction _ _ (fun _ _ => Sz.add) ⟨0,rfl⟩ fun i _ => h i
open LineDeriv in
lemma Sz.d (h : Sz f) (v) : Sz (dd v f) := by
  obtain ⟨s,h⟩ := h
  --> s : SchwartzMap E ℝ;  h : ⇑s = ⇑f
  exact ⟨∂_{v} s, by ext x; /-> x : E  ⊢ (∂_{v} s) x = ((dd v) f) x -/ simp [SchwartzMap.lineDerivOp_apply_eq_fderiv,h,dd_a]⟩
lemma Sz.pb (h : Sz f) (L : F ≃L[ℝ] E) : Sz (pb f (L : F →L[ℝ] E)) := by
  obtain ⟨s,h⟩ := h
  --> s : SchwartzMap E ℝ;  h : ⇑s = ⇑f
  exact ⟨SchwartzMap.compCLMOfContinuousLinearEquiv ℝ L s, by ext; /-> x✝ : F  ⊢ ((SchwartzMap.compCLMOfContinuousLinearEquiv ℝ L) s) x✝ = (_root_.pb f ↑L) x✝ -/ simp [h]⟩
lemma Sz.of (h : HasCompactSupport f) : Sz f := ⟨h.toSchwartzMap f.sm,rfl⟩
lemma Sz.bd (h : Sz f) : Bd f := by
  obtain ⟨s,h⟩ := h
  --> s : SchwartzMap E ℝ;  h : ⇑s = ⇑f
  obtain ⟨C,_,k⟩ := s.decay 0 0
  --> C : ℝ;  left✝ : 0 < C;  k : ∀ (x : E), ‖x‖ ^ 0 * ‖iteratedFDeriv ℝ 0 (⇑s) x‖ ≤ C
  exact ⟨C, by simpa [h] using k⟩
lemma Sz.b1 (h : Sz f) : B1 f := ⟨h.bd, fun v => (h.d v).bd⟩
variable [MeasureSpace E] [BorelSpace E] [FiniteDimensional ℝ E] [(volume : Measure E).IsAddHaarMeasure]
lemma Sz.int (h : Sz f) : Integrable f := by obtain ⟨s,h⟩ := h; /-> s : SchwartzMap E ℝ;  h : ⇑s = ⇑f -/ exact h ▸ s.integrable
lemma exI : ∃ I : Rg E →ₗ[ℝ] ℝ, ∀ f, Sz f → I f = ∫ x, f x := by
  let S : Submodule ℝ (Rg E) := ⟨⟨⟨{f | Sz f}, Sz.add⟩, ⟨0,rfl⟩⟩, fun c _ h => Sz.smul c h⟩
  let J : S →ₗ[ℝ] ℝ := ⟨⟨fun f => ∫ x, f.1 x, fun f g => integral_add (Sz.int f.2) (Sz.int g.2)⟩, fun c f => integral_const_mul c _⟩
  obtain ⟨I,h⟩ := J.exists_extend
  --> I : Rg E →ₗ[ℝ] ℝ;  h : I ∘ₗ S.subtype = J
  exact ⟨I, fun f hf => congr($h ⟨f,hf⟩)⟩
def II : Rg E →ₗ[ℝ] ℝ := exI.choose
lemma Sz.eq (h : Sz f) : II f = ∫ x, f x := exI.choose_spec f h
@[simp] lemma II_C : II (CC c*f) = c*II f := II.map_smul c f
lemma Sz.mono (h : Sz f) (k : Sz g) (l : ∀ x, f x ≤ g x) : II f ≤ II g := by
  rw [h.eq,k.eq]; /-> ⊢ ∫ (x : E), f x ≤ ∫ (x : E), g x -/ exact integral_mono h.int k.int l
lemma Sz.sq (h : Sz f) : 0 ≤ II (f*f) := by
  rw [(h.l _).eq]; /-> ⊢ 0 ≤ ∫ (x : E), (f * f) x -/ exact integral_nonneg fun x => mul_self_nonneg _
lemma Sz.zero (h : Sz f) (k : II (f*f) ≤ 0) : f = 0 := by
  ext x; by_contra n
  --> x : E;  n : ¬f x = 0 x  ⊢ False
  rw [(h.l _).eq] at k
  --> k : ∫ (x : E), (f * f) x ≤ 0
  exact k.not_gt (integral_pos_of_integrable_nonneg_nonzero (x:=x) (f*f).cont (h.l _).int (fun x => mul_self_nonneg _) (mul_ne_zero n n))
lemma Sz.parts (h : Sz f) (g v) : II (f*dd v g) = -II (dd v f*g) := by
  rw [(h.r _).eq,((h.d v).r _).eq]
  --> ⊢ ∫ (x : E), (f * (dd v) g) x = -∫ (x : E), ((dd v) f * g) x
  exact integral_mul_fderiv_eq_neg_fderiv_mul_of_integrable ((h.d v).r g).int (h.r (dd v g)).int (h.r g).int (fun x _ => f.diff x) (fun x _ => g.diff x)
lemma Sz.div (h : Sz f) (v) : II (dd v f) = 0 := by
  have := h.parts (CC 1) v
  --> this : II (f * (dd v) (CC 1)) = -II ((dd v) f * CC 1)
  rw [dd_C] at this; /-> this : II (f * 0) = -II ((dd v) f * CC 1) -/ simpa using this
lemma Sz.amgm (h : Sz f) (k : Sz g) (t : ℝ) : 2*t*II (f*g) ≤ t^2*II (f*f)+II (g*g) := by
  have := ((h.smul t).sub k).sq
  --> this : 0 ≤ II ((t • f - g) * (t • f - g))
  simp [mul_sub,sub_mul,mul_comm g f] at this; /-> this : t * II (f * g) ≤ t * (t * II (f * f)) - t * II (f * g) + II (g * g) -/ linarith
end ring
syntax "sz" : tactic
macro_rules | `(tactic| sz) => `(tactic| with_reducible first | assumption | (apply Sz.add <;> sz) | (apply Sz.sub <;> sz) | (apply Sz.smul; sz) | (apply Sz.d; sz) | (apply Sz.l; sz) | (apply Sz.r; sz) | (apply Sz.sum; intro _; sz))
abbrev Cf (N : ℕ) := Fin N → Space
variable {N : ℕ}
instance haarCf : (volume : Measure (Cf N)).IsAddHaarMeasure := Measure.pi.isAddHaarMeasure _
def e2 (m : Fin 2) : Space := EuclideanSpace.single m 1
def dp (i : Fin N) (k : Space) : Rg (Cf N) →ₗ[ℝ] Rg (Cf N) := dd (Pi.single i k)
lemma Sz.dp {f : Rg (Cf N)} (h : Sz f) (i k) : Sz (dp i k f) := h.d _
macro_rules | `(tactic| sz) => `(tactic| (with_reducible apply Sz.dp); sz)
def Lap : Rg (Cf N) →ₗ[ℝ] Rg (Cf N) := ∑ i, ∑ m, dp i (e2 m) ∘ₗ dp i (e2 m)
lemma Lap_a (f : Rg (Cf N)) : Lap f = ∑ i, ∑ m, dp i (e2 m) (dp i (e2 m) f) := by simp [Lap]
lemma Sz.lap {f : Rg (Cf N)} (h : Sz f) : Sz (Lap f) := by rw [Lap_a]; /-> ⊢ Sz (∑ i, ∑ m, (_root_.dp i (e2 m)) ((_root_.dp i (e2 m)) f)) -/ sz
lemma k_dec (k : Space) : k = k 0 • e2 0+k 1 • e2 1 := by ext i; /-> i : Fin 2  ⊢ k.ofLp i = (k.ofLp 0 • e2 0 + k.ofLp 1 • e2 1).ofLp i -/ fin_cases i <;> simp [e2]
lemma nsq (k : Space) : ‖k‖^2 = k 0^2+k 1^2 := by simp [EuclideanSpace.norm_sq_eq]
def dot (k r : Space) := k 0*r 0+k 1*r 1
lemma dot_eq (k r) : dot k r = inner ℝ k r := by simp [dot,PiLp.inner_apply,mul_comm]
lemma dot_self (k) : dot k k = ‖k‖^2 := by simp [dot_eq]
lemma dot_sub (k a b) : dot k (a-b) = dot k a-dot k b := by simp [dot]; /-> ⊢ k.ofLp 0 * (a.ofLp 0 - b.ofLp 0) + k.ofLp 1 * (a.ofLp 1 - b.ofLp 1) = k.ofLp 0 * a.ofLp 0 + k.ofLp 1 * a.ofLp 1 - (k.ofLp 0 * b.ofLp 0 + k.ofLp 1 * b.ofLp 1) -/ ring
lemma dot_sq (k r) : dot k r^2 ≤ ‖k‖^2*‖r‖^2 := by rw [nsq,nsq,dot]; /-> ⊢ (k.ofLp 0 * r.ofLp 0 + k.ofLp 1 * r.ofLp 1) ^ 2 ≤ (k.ofLp 0 ^ 2 + k.ofLp 1 ^ 2) * (r.ofLp 0 ^ 2 + r.ofLp 1 ^ 2) -/ nlinarith [sq_nonneg (k 0*r 1-k 1*r 0)]
@[fun_prop] lemma dot_cont : Continuous fun p : Space × Space => dot p.1 p.2 := by unfold dot; /-> ⊢ Continuous fun p => p.1.ofLp 0 * p.2.ofLp 0 + p.1.ofLp 1 * p.2.ofLp 1 -/ fun_prop
lemma dp_dec (i : Fin N) (k f) : dp i k f = k 0 • dp i (e2 0) f+k 1 • dp i (e2 1) f := by
  conv_lhs => rw [k_dec k]
  --> ⊢ (dp i (k.ofLp 0 • e2 0 + k.ofLp 1 • e2 1)) f = k.ofLp 0 • (dp i (e2 0)) f + k.ofLp 1 • (dp i (e2 1)) f
  simp [dp,Pi.single_add,Pi.single_smul,dd_add,dd_smul]
open SchwartzMap LineDeriv Laplacian in
lemma res0 {ι : Type} [Fintype ι] [DecidableEq ι] (c : ℝ) (hc : 0<c) (f : 𝓢(EuclideanSpace ℝ ι,ℂ)) :
    ∃ g : 𝓢(EuclideanSpace ℝ ι,ℂ), c•g-Δ g = f := by
  let m : EuclideanSpace ℝ ι → ℝ := fun x => c⁻¹*(1+‖(2*π/√c)•x‖^2)^(-1:ℝ)
  have hm : m.HasTemperateGrowth := (Function.HasTemperateGrowth.const _).mul ((Function.hasTemperateGrowth_one_add_norm_sq_rpow _ _).comp (by fun_prop))
  have hn : Function.HasTemperateGrowth fun x : EuclideanSpace ℝ ι => ‖x‖^2 := by fun_prop
  refine ⟨fourierMultiplierCLM ℂ m f, ?_⟩
  --> ⊢ c • (fourierMultiplierCLM ℂ m) f - Δ ((fourierMultiplierCLM ℂ m) f) = f
  rw [laplacian_eq_fourierMultiplierCLM, fourierMultiplierCLM_fourierMultiplierCLM_apply hn hm, neg_smul, sub_neg_eq_add]
  --> ⊢ c • (fourierMultiplierCLM ℂ m) f + (2 * π) ^ 2 • (fourierMultiplierCLM ℂ ((fun x => ‖x‖ ^ 2) * m)) f = f
  simp only [fourierMultiplierCLM_apply, ← FourierTransform.fourierInv_smul, ← FourierTransform.fourierInv_add]
  --> ⊢ FourierTransformInv.fourierInv (c • (smulLeftCLM ℂ m) (FourierTransform.fourier f) + (2 * π) ^ 2 • (smulLeftCLM ℂ ((fun x => ‖x‖ ^ 2) * m)) (FourierTransform.fourier f)) = f
  conv_rhs => rw [← FourierTransform.fourierInv_fourier_eq (F:=𝓢(EuclideanSpace ℝ ι,ℂ)) f]
  --> ⊢ … = FourierTransformInv.fourierInv (FourierTransform.fourier f)
  congr 1; ext x
  --> x : EuclideanSpace ℝ ι  ⊢ … x = (FourierTransform.fourier f) x
  simp only [SchwartzMap.add_apply,SchwartzMap.smul_apply,smulLeftCLM_apply_apply hm,smulLeftCLM_apply_apply (hn.mul hm),smul_smul,← add_smul]
  --> ⊢ (c * m x + (2 * π) ^ 2 * ((fun x => ‖x‖ ^ 2) * m) x) • (FourierTransform.fourier f) x = (FourierTransform.fourier f) x
  convert one_smul ℝ _ using 2
  --> ⊢ c * m x + (2 * π) ^ 2 * ((fun x => ‖x‖ ^ 2) * m) x = 1
  simp only [m,Pi.mul_apply,rpow_neg_one,norm_smul,mul_pow,norm_eq_abs,sq_abs,div_pow,sq_sqrt hc.le]; /-> ⊢ c * (c⁻¹ * (1 + 2 ^ 2 * π ^ 2 / c * ‖x‖ ^ 2)⁻¹) + 2 ^ 2 * π ^ 2 * (‖x‖ ^ 2 * (c⁻¹ * (1 + 2 ^ 2 * π ^ 2 / c * ‖x‖ ^ 2)⁻¹)) = 1 -/ field_simp
open SchwartzMap LineDeriv Laplacian in
lemma resolv (c : ℝ) (hc : 0<c) {f : Rg (Cf N)} (h : Sz f) : ∃ g, Sz g ∧ c•g-Lap g = f := by
  let L : Cf N ≃L[ℝ] EuclideanSpace ℝ (Fin N × Fin 2) := LinearEquiv.toContinuousLinearEquiv
    ⟨⟨⟨fun x => .toLp 2 fun p => x p.1 p.2, fun _ _ => rfl⟩, fun _ _ => rfl⟩, fun x i => .toLp 2 fun m => x (i,m), fun _ => rfl, fun _ => rfl⟩
  obtain ⟨s,hs⟩ := h.pb L.symm
  --> s : 𝓢(EuclideanSpace ℝ (Fin N × Fin 2), ℝ);  hs : ⇑s = ⇑(pb f ↑L.symm)
  obtain ⟨g,hg⟩ := res0 c hc (s.postcompCLM Complex.ofRealCLM)
  --> g : 𝓢(EuclideanSpace ℝ (Fin N × Fin 2), ℂ);  hg : c • g - Δ g = (postcompCLM Complex.ofRealCLM) s
  let T (g : 𝓢(EuclideanSpace ℝ (Fin N × Fin 2),ℂ)) := mkR _ (g.postcompCLM Complex.reCLM).hasTemperateGrowth
  have hT (v g) : dd v (T g) = T (∂_{v} g) := by
    ext x; /-> x : EuclideanSpace ℝ (Fin N × Fin 2)  ⊢ ((dd v) (T g)) x = (T (∂_{v} g)) x -/ exact congr($((Complex.reCLM.hasFDerivAt.comp x g.differentiableAt.hasFDerivAt).fderiv) v)
  --> hT : ∀ (v : EuclideanSpace ℝ (Fin N × Fin 2)) (g : 𝓢(EuclideanSpace ℝ (Fin N × Fin 2), ℂ)), (dd v) (T g) = T (∂_{v} g)
  have hL (i m) : L (Pi.single i (e2 m)) = EuclideanSpace.single (i,m) 1 := by
    ext ⟨j,n⟩; change (Pi.single i (e2 m) : Cf N) j n = _
    --> j : Fin N;  n : Fin 2  ⊢ (Pi.single i (e2 m) j).ofLp n = (EuclideanSpace.single (i, m) 1).ofLp (j, n)
    by_cases h : j=i <;> simp [h,e2]
  refine ⟨_, Sz.pb (f:=T g) ⟨_,rfl⟩ L, ?_⟩
  --> ⊢ c • pb (T g) ↑L - Lap (pb (T g) ↑L) = f
  rw [laplacian_eq_sum (EuclideanSpace.basisFun _ ℝ)] at hg
  --> hg : c • g - ∑ i, ∂_{(EuclideanSpace.basisFun (Fin N × Fin 2) ℝ) i} (∂_{(EuclideanSpace.basisFun (Fin N × Fin 2) ℝ) i} g) = (postcompCLM Complex.ofRealCLM) s
  ext x
  --> x : Cf N  ⊢ (c • pb (T g) ↑L - Lap (pb (T g) ↑L)) x = f x
  simp only [Lap_a,dp,dd_pb,hT]
  --> ⊢ (c • pb (T g) ↑L - ∑ x, ∑ m, pb (T (∂_{↑L (Pi.single x (e2 m))} (∂_{↑L (Pi.single x (e2 m))} g))) ↑L) x = f x
  simpa [hs,T,hL,Fintype.sum_prod_type] using congr(($hg (L x)).re)

def KK (f g : Rg (Cf N)) := ∑ i, ∑ m, II (dp i (e2 m) f*dp i (e2 m) g)
def QQ (W f g : Rg (Cf N)) := KK f g+II (W*(f*g))
def AA (W f : Rg (Cf N)) := W*f-Lap f
def H1 (f : Rg (Cf N)) := II (f*f)+KK f f
def sw (σ : Equiv.Perm (Fin N)) : Cf N ≃L[ℝ] Cf N := (LinearEquiv.funCongrLeft ℝ Space σ).toContinuousLinearEquiv
@[simp] lemma sw_a (σ) (x : Cf N) : sw σ x = x ∘ σ := rfl
lemma single_sw (σ : Equiv.Perm (Fin N)) (i) (k : Space) : (Pi.single i k : Cf N) ∘ σ = Pi.single (σ.symm i) k := by
  funext j; /-> j : Fin N  ⊢ (Pi.single i k ∘ ⇑σ) j = Pi.single ((Equiv.symm σ) i) k j -/ simp [Pi.single_apply,Equiv.eq_symm_apply]
def Sy (f : Rg (Cf N)) := ∀ (σ : Equiv.Perm (Fin N)) (x : Cf N), f (x ∘ σ) = f x
def Good (f : Rg (Cf N)) := Sz f ∧ ∀ i j : Fin N, i ≠ j → (i.val < N/2 ↔ j.val < N/2) → ∀ x : Cf N, f (x ∘ Equiv.swap i j) = -f x
variable {f g W : Rg (Cf N)}
lemma lap_sw (σ) (f : Rg (Cf N)) (x) : Lap (pb f (sw σ).toContinuousLinearMap) x = Lap f (x ∘ σ) := by
  simp only [Lap_a,dp,dd_pb,Rg.sum_a,pb_a,ContinuousLinearEquiv.coe_coe,sw_a,single_sw]
  --> ⊢ ∑ i, ∑ i_1, ((dd (Pi.single ((Equiv.symm σ) i) (e2 i_1))) ((dd (Pi.single ((Equiv.symm σ) i) (e2 i_1))) f)) (x ∘ ⇑σ) = ∑ x_1, ∑ i, ((dd (Pi.single x_1 (e2 i))) ((dd (Pi.single x_1 (e2 i))) f)) (x ∘ ⇑σ)
  exact Fintype.sum_equiv σ.symm _ _ fun _ => rfl
lemma Good.sub (h : Good f) (k : Good g) : Good (f-g) := ⟨h.1.sub k.1, fun i j a b x => by simp [h.2 i j a b,k.2 i j a b]; /-> ⊢ -f x + g x = g x - f x -/ ring⟩
lemma Good.mul (h : Good f) (k : Sy g) : Good (g*f) := ⟨h.1.l _, fun i j a b x => by simp [h.2 i j a b,k _ x]⟩
lemma Good.smul (h : Good f) (c : ℝ) : Good (c•f) := h.mul (g:=CC c) fun _ _ => rfl
lemma Good.A (h : Good f) (k : Sy W) : Good (AA W f) := (h.mul k).sub ⟨h.1.lap, fun i j a b x => by
  --> ⊢ (Lap f) (x ∘ ⇑(Equiv.swap i j)) = -(Lap f) x
  rw [← lap_sw, show pb f (sw (Equiv.swap i j)).toContinuousLinearMap = -f from Rg.ext _ _ (h.2 i j a b)]; /-> ⊢ (Lap (-f)) x = -(Lap f) x -/ simp⟩
lemma QA (h : Sz f) (W g) : QQ W f g = II (f*AA W g) := by
  simp only [QQ,AA,KK,Lap_a,mul_sub,mul_sum,map_sub,map_sum,dp,h.parts,sum_neg_distrib,mul_left_comm f W]; /-> ⊢ ∑ i, ∑ m, II ((dd (Pi.single i (e2 m))) f * (dd (Pi.single i (e2 m))) g) + II (W * (f * g)) = II (W * (f * g)) - -∑ x, ∑ x_1, II ((dd (Pi.single x (e2 x_1))) f * (dd (Pi.single x (e2 x_1))) g) -/ ring
lemma KK0 (h : Sz f) : 0 ≤ KK f f := sum_nonneg fun _ _ => sum_nonneg fun _ _ => (h.d _).sq
lemma H0 (h : Sz f) : 0 ≤ H1 f := add_nonneg h.sq (KK0 h)
lemma QQsub (W f g : Rg (Cf N)) : QQ W (f-g) (f-g) = QQ W f f-2*QQ W g f+QQ W g g := by
  simp only [QQ,KK,map_sub,mul_sub,sub_mul,sum_sub_distrib,mul_comm]; ring
@[simp] lemma KKl (c : ℝ) : KK (c•f) g = c*KK f g := by simp [KK,mul_sum,mul_add]
@[simp] lemma KKr (c : ℝ) : KK f (c•g) = c*KK f g := by simp [KK,mul_sum,mul_add]
@[simp] lemma QQl (c : ℝ) : QQ W (c•f) g = c*QQ W f g := by simp [QQ,mul_add]
@[simp] lemma QQr (c : ℝ) : QQ W f (c•g) = c*QQ W f g := by simp [QQ,mul_add]
lemma QQC (c : ℝ) : QQ (W-CC c) f f = QQ W f f-c*II (f*f) := by simp [QQ,sub_mul]; /-> ⊢ KK f f + (II (W * (f * f)) - c * II (f * f)) = KK f f + II (W * (f * f)) - c * II (f * f) -/ ring
lemma Wbd {C} (k : ∀ x, |W x| ≤ C) (h : Sz f) : |II (W*(f*f))| ≤ C*II (f*f) := by
  rw [abs_le,← neg_mul,← II_C,← II_C]
  --> ⊢ II (CC (-C) * (f * f)) ≤ II (W * (f * f)) ∧ II (W * (f * f)) ≤ II (CC C * (f * f))
  constructor <;> refine Sz.mono (by sz) (by sz) fun x => mul_le_mul_of_nonneg_right ?_ (mul_self_nonneg _)
  --> x : Cf N  ⊢ ↑(CC (-C)) x ≤ ↑W x
  exacts [(abs_le.1 (k x)).1,(abs_le.1 (k x)).2]
lemma resG (c : ℝ) (hc : 0<c) (h : Good f) : ∃ g, Good g ∧ AA (CC c) g = f := by
  obtain ⟨g,s,e⟩ := resolv c hc h.1
  --> g : Rg (Cf N);  s : Sz g;  e : c • g - Lap g = f
  refine ⟨g,⟨s,fun i j a b x => ?_⟩,e⟩
  --> i j : Fin N;  a : i ≠ j;  b : ↑i < N / 2 ↔ ↑j < N / 2;  x : Cf N  ⊢ g (x ∘ ⇑(Equiv.swap i j)) = -g x
  have t := (s.pb (sw (Equiv.swap i j))).add s
  --> t : Sz (pb g ↑(sw (Equiv.swap i j)) + g)
  have z := QA t (CC c) (pb g (sw (Equiv.swap i j)).toContinuousLinearMap+g)
  --> z : QQ (CC c) (pb g ↑(sw (Equiv.swap i j)) + g) (pb g ↑(sw (Equiv.swap i j)) + g) = II ((pb g ↑(sw (Equiv.swap i j)) + g) * AA (CC c) (pb g ↑(sw (Equiv.swap i j)) + g))
  rw [show AA _ _ = 0 by ext y; have := h.2 i j a b y; simp [← e,AA,lap_sw] at this ⊢; linarith] at z
  --> z : … = II ((pb g ↑(sw (Equiv.swap i j)) + g) * 0)
  simp only [QQ,II_C,mul_zero,map_zero] at z
  --> z : KK (pb g ↑(sw (Equiv.swap i j)) + g) (pb g ↑(sw (Equiv.swap i j)) + g) + c * II ((pb g ↑(sw (Equiv.swap i j)) + g) * (pb g ↑(sw (Equiv.swap i j)) + g)) = 0
  have := congr($(t.zero (by nlinarith [KK0 t])) x)
  --> this : (pb g ↑(sw (Equiv.swap i j)) + g) x = 0 x
  simp at this; /-> this : g (x ∘ ⇑(Equiv.swap i j)) + g x = 0 -/ linarith
lemma mul_sq (h : Bd W) : ∃ C≥0, ∀ f, Sz f → II (W*f*(W*f)) ≤ C*II (f*f) := by
  obtain ⟨C,h⟩ := h
  --> C : ℝ;  h : ∀ (x : Cf N), |W x| ≤ C
  refine ⟨C^2,sq_nonneg _,fun f s => ?_⟩
  --> f : Rg (Cf N);  s : Sz f  ⊢ II (W * f * (W * f)) ≤ C ^ 2 * II (f * f)
  rw [mul_mul_mul_comm]
  --> ⊢ II (W * W * (f * f)) ≤ C ^ 2 * II (f * f)
  exact (le_abs_self _).trans (Wbd (fun x => by simpa [sq] using pow_le_pow_left₀ (abs_nonneg _) (h x) 2) s)
lemma add_sqI (h : Sz f) (k : Sz g) : II ((f+g)*(f+g)) ≤ 2*II (f*f)+2*II (g*g) := by
  have := h.amgm k 1
  --> this : 2 * 1 * II (f * g) ≤ 1 ^ 2 * II (f * f) + II (g * g)
  simp [mul_add,add_mul,mul_comm g f]; /-> ⊢ II (f * f) + II (f * g) + (II (f * g) + II (g * g)) ≤ 2 * II (f * f) + 2 * II (g * g) -/ linarith
lemma mul_H1 (h : B1 W) : ∃ C≥0, ∀ f, Sz f → H1 (W*f) ≤ C*H1 f := by
  obtain ⟨C,c,k⟩ := mul_sq h.1
  --> C : ℝ;  c : C ≥ 0;  k : ∀ (f : Rg (Cf N)), Sz f → II (W * f * (W * f)) ≤ C * II (f * f)
  choose D d l using fun i m => mul_sq (h.2 (Pi.single i (e2 m)))
  --> D : Fin N → Fin 2 → ℝ;  d : ∀ (i : Fin N) (m : Fin 2), D i m ≥ 0
  --> l : ∀ (i : Fin N) (m : Fin 2) (f : Rg (Cf N)), Sz f → II ((dd (Pi.single i (e2 m))) W * f * ((dd (Pi.single i (e2 m))) W * f)) ≤ D i m * II (f * f)
  have d' : 0 ≤ ∑ i, ∑ m, D i m := sum_nonneg fun _ _ => sum_nonneg fun _ _ => d _ _
  refine ⟨2*C+2*∑ i, ∑ m, D i m,by positivity,fun f s => ?_⟩
  --> f : Rg (Cf N);  s : Sz f  ⊢ H1 (W * f) ≤ (2 * C + 2 * ∑ i, ∑ m, D i m) * H1 f
  have : KK (W*f) (W*f) ≤ 2*(C*KK f f)+2*((∑ i, ∑ m, D i m)*II (f*f)) := by
    simp only [KK,mul_sum,sum_mul,← sum_add_distrib]; gcongr with i _ m
    --> i : Fin N;  a✝¹ : i ∈ univ;  m : Fin 2;  a✝ : m ∈ univ
    --> ⊢ II ((dp i (e2 m)) (W * f) * (dp i (e2 m)) (W * f)) ≤ 2 * (C * II ((dp i (e2 m)) f * (dp i (e2 m)) f)) + 2 * (D i m * II (f * f))
    simp only [dp,dd_mul,mul_comm f (dd _ _)]
    --> ⊢ II ((W * (dd (Pi.single i (e2 m))) f + (dd (Pi.single i (e2 m))) W * f) * (W * (dd (Pi.single i (e2 m))) f + (dd (Pi.single i (e2 m))) W * f)) ≤ 2 * (C * II ((dd (Pi.single i (e2 m))) f * (dd (Pi.single i (e2 m))) f)) + 2 * (D i m * II (f * f))
    refine (add_sqI (by sz) (by sz)).trans ?_
    --> ⊢ 2 * II (W * (dd (Pi.single i (e2 m))) f * (W * (dd (Pi.single i (e2 m))) f)) + 2 * II ((dd (Pi.single i (e2 m))) W * f * ((dd (Pi.single i (e2 m))) W * f)) ≤ …
    linarith [l i m f s,k _ (s.d (Pi.single i (e2 m)))]
  unfold H1; /-> ⊢ II (W * f * (W * f)) + KK (W * f) (W * f) ≤ (2 * C + 2 * ∑ i, ∑ m, D i m) * (II (f * f) + KK f f) -/ nlinarith [k f s,s.sq,KK0 s]
lemma normz (h : 0 < II (f*f)) : ∃ c : ℝ, c*c*II (f*f) = 1 :=
  ⟨(√(II (f*f)))⁻¹, by rw [← mul_inv,mul_self_sqrt h.le]; /-> ⊢ (II (f * f))⁻¹ * II (f * f) = 1 -/ field_simp⟩
lemma approx (b : B1 W) (y : Sy W) (p : ∀ f, Good f → 0 ≤ QQ W f f)
    (z : ∀ ε>0, ∃ f, Good f ∧ II (f*f)=1 ∧ QQ W f f ≤ ε) (ε) (he : 0<ε) :
    ∃ f, Good f ∧ II (f*f)=1 ∧ H1 (AA W f) ≤ ε := by
  obtain ⟨C,hC⟩ := b.1
  --> C : ℝ;  hC : ∀ (x : Cf N), |W x| ≤ C
  have c := (abs_nonneg _).trans (hC 0)
  --> c : 0 ≤ C
  obtain ⟨D,d,hD⟩ := mul_H1 ((B1.C (C+1)).sub b)
  --> D : ℝ;  d : D ≥ 0;  hD : ∀ (f : Rg (Cf N)), Sz f → H1 ((CC (C + 1) - W) * f) ≤ D * H1 f
  obtain ⟨δ,d0,d1⟩ := exists_pos_mul_lt he (4*D)
  --> δ : ℝ;  d0 : 0 < δ;  d1 : 4 * D * δ < ε
  obtain ⟨f,hf,n,q⟩ := z (min δ (1/4)) (by positivity)
  --> f : Rg (Cf N);  hf : Good f;  n : II (f * f) = 1;  q : QQ W f f ≤ min δ (1 / 4)
  rw [le_min_iff] at q
  --> q : QQ W f f ≤ δ ∧ QQ W f f ≤ 1 / 4
  obtain ⟨g,hg,e⟩ := resG (C+1) (by linarith) (hf.A y)
  --> g : Rg (Cf N);  hg : Good g;  e : AA (CC (C + 1)) g = AA W f
  have a : H1 g ≤ QQ W f f := by
    have a := p _ (hf.sub hg)
    --> a : 0 ≤ QQ W (f - g) (f - g)
    rw [QQsub,QA hg.1 W f,← e,← QA hg.1] at a
    --> a : 0 ≤ QQ W f f - 2 * QQ (CC (C + 1)) g g + QQ W g g
    simp only [QQ,H1,II_C] at a ⊢
    --> a : 0 ≤ KK f f + II (W * (f * f)) - 2 * (KK g g + (C + 1) * II (g * g)) + (KK g g + II (W * (g * g)))
    --> ⊢ II (g * g) + KK g g ≤ KK f f + II (W * (f * f))
    nlinarith [(abs_le.1 (Wbd hC hg.1)).2,hg.1.sq]
  have m : 1/4 ≤ II ((f-g)*(f-g)) := by
    have := add_sqI (hf.sub hg).1 hg.1
    --> this : II ((f - g + g) * (f - g + g)) ≤ 2 * II ((f - g) * (f - g)) + 2 * II (g * g)
    rw [sub_add_cancel] at this; unfold H1 at a; /-> a : II (g * g) + KK g g ≤ QQ W f f;  this : II (f * f) ≤ 2 * II ((f - g) * (f - g)) + 2 * II (g * g) -/ linarith [KK0 hg.1]
  obtain ⟨t,ht⟩ := normz (f:=f-g) (by linarith)
  --> t : ℝ;  ht : t * t * II ((f - g) * (f - g)) = 1
  refine ⟨t•(f-g),(hf.sub hg).smul t,by simpa [mul_assoc] using ht,?_⟩
  --> ⊢ H1 (AA W (t • (f - g))) ≤ ε
  have : AA W (t•(f-g)) = t•((CC (C+1)-W)*g) := by
    simp only [AA,map_smul,map_sub] at e ⊢; simp only [smC]; /-> e : CC (C + 1) * g - Lap g = W * f - Lap f  ⊢ W * (CC t * (f - g)) - CC t * (Lap f - Lap g) = CC t * ((CC (C + 1) - W) * g) -/ linear_combination -CC t*e
  have u (f : Rg (Cf N)) : H1 (t•f) = t*t*H1 f := by simp [H1]; /-> ⊢ t * (t * II (f * f)) + t * (t * KK f f) = t * t * (II (f * f) + KK f f) -/ ring
  rw [this,u]
  --> ⊢ t * t * H1 ((CC (C + 1) - W) * g) ≤ ε
  have t4 : t*t ≤ 4 := by nlinarith [mul_self_nonneg t]
  nlinarith [hD g hg.1,H0 (hg.1.l (CC (C+1)-W))]
def LB (W : Rg (Cf N)) (e : ℝ) := ∀ f, Good f → II (f*f)=1 → e ≤ QQ W f f
lemma ground (b : B1 W) (y : Sy W) {e} (h : ¬LB W e) : ∃ E<e, (∀ f, Good f → 0 ≤ QQ (W-CC E) f f) ∧
    ∀ ε>0, ∃ f, Good f ∧ II (f*f)=1 ∧ H1 (AA (W-CC E) f) ≤ ε := by
  let S := {q | ∃ f, Good f ∧ II (f*f)=1 ∧ QQ W f f = q}
  obtain ⟨C,hC⟩ := b.1
  --> C : ℝ;  hC : ∀ (x : Cf N), |W x| ≤ C
  have bd : BddBelow S := ⟨-C, by
    --> ⊢ -C ∈ lowerBounds S
    rintro _ ⟨f,g,n,rfl⟩
    --> f : Rg (Cf N);  g : Good f;  n : II (f * f) = 1  ⊢ -C ≤ QQ W f f
    have := (abs_le.1 (Wbd hC g.1)).1; rw [n] at this; unfold QQ; /-> this : -(C * 1) ≤ II (W * (f * f))  ⊢ -C ≤ KK f f + II (W * (f * f)) -/ linarith [KK0 g.1]⟩
  unfold LB at h; push Not at h
  --> h : ∃ f, Good f ∧ II (f * f) = 1 ∧ QQ W f f < e
  obtain ⟨f,g,n,h⟩ := h
  --> f : Rg (Cf N);  g : Good f;  n : II (f * f) = 1;  h : QQ W f f < e
  have p (f) (g : Good f) : 0 ≤ QQ (W-CC (sInf S)) f f := by
    rcases le_or_gt (II (f*f)) 0 with h|h
    --> h : II (f * f) ≤ 0
    · simp [g.1.zero h,QQ,KK]
    --> h : 0 < II (f * f)
    obtain ⟨t,ht⟩ := normz h
    --> t : ℝ;  ht : t * t * II (f * f) = 1
    have := csInf_le bd ⟨t•f,g.smul t,by simpa [mul_assoc] using ht,rfl⟩
    --> this : sInf S ≤ QQ W (t • f) (t • f)
    simp only [QQl,QQr] at this; rw [QQC]
    --> this : sInf S ≤ t * (t * QQ W f f)  ⊢ 0 ≤ QQ W f f - sInf S * II (f * f)
    linear_combination II (f*f)*this+QQ W f f*ht
  refine ⟨sInf S,(csInf_le bd ⟨f,g,n,rfl⟩).trans_lt h,p,approx (b.sub (B1.C _)) (fun σ x => by simp [y σ]) p fun ε he => ?_⟩
  --> ε : ℝ;  he : ε > 0  ⊢ ∃ f, Good f ∧ II (f * f) = 1 ∧ QQ (W - CC (sInf S)) f f ≤ ε
  obtain ⟨_,⟨f,g,n,rfl⟩,h⟩ := Real.lt_sInf_add_pos (s:=S) ⟨_,f,g,n,rfl⟩ he
  --> g✝ : Good f✝;  n✝ : II (f✝ * f✝) = 1;  h✝ : QQ W f✝ f✝ < e;  h : QQ W f f < sInf S + ε
  exact ⟨f,g,n,by rw [QQC,n]; /-> ⊢ QQ W f f - sInf S * 1 ≤ ε -/ linarith⟩
end
end
section
open MeasureTheory Real Finset
noncomputable section
variable {N : ℕ}
@[simp] lemma dp_mul (i : Fin N) (k f g) : dp i k (f*g) = f*dp i k g+g*dp i k f := dd_mul ..
@[simp] lemma dp_C (i : Fin N) (k c) : dp i k (CC c) = 0 := dd_C ..
lemma dp_comm (i j : Fin N) (k l f) : dp i k (dp j l f) = dp j l (dp i k f) := dd_comm ..
@[simp] lemma dot_e2 (k m) : dot k (e2 m) = k m := by fin_cases m <;> simp [dot,e2]
structure Wave (N : ℕ) (k : Space) where
  c : Fin N → Rg (Cf N)
  s : Fin N → Rg (Cf N)
  dc : ∀ i j v, dp i v (c j) = if i=j then -(dot k v • s j) else 0
  ds : ∀ i j v, dp i v (s j) = if i=j then dot k v • c j else 0
  one : ∀ i x, c i x^2+s i x^2 = 1
  sc : Sy (∑ i, c i)
  ss : Sy (∑ i, s i)
def Hs (k : Space) (W : Rg (Cf N)) (x : Cf N) := ∑ i, ∑ j, cos (dot k (x i-x j))*dp i k (dp j k W) x
namespace Wave
variable {k : Space} (w : Wave N k) {f g W : Rg (Cf N)}
@[simps c s] def rot : Wave N k := ⟨fun i => -w.s i,w.c,by intro i j v; simp [w.ds]; split_ifs <;> simp,by simp [w.dc],by simp [add_comm,w.one],by simpa [Sy] using w.ss,w.sc⟩
def Di (i : Fin N) (f : Rg (Cf N)) := (2:ℝ)•(w.s i*dp i k f)+‖k‖^2•(w.c i*f)
def D (f : Rg (Cf N)) := ∑ i, w.Di i f
def X (f : Rg (Cf N)) := ∑ i, (2:ℝ)•(w.s i*dp i k f)
def ρ (z : ℝ) := ∑ i, w.c i-CC z
lemma szD (h : Sz f) : Sz (w.D f) := by unfold D Di; /-> ⊢ Sz (∑ i, (2 • (w.s i * (dp i k) f) + ‖k‖ ^ 2 • (w.c i * f))) -/ sz
lemma anti (h : Sz f) (g) : II (f*w.D g) = -II (w.D f*g) := by
  simp only [D,mul_sum,sum_mul,map_sum,← sum_neg_distrib]
  --> ⊢ ∑ x, II (f * w.Di x g) = ∑ x, -II (w.Di x f * g)
  refine sum_congr rfl fun i _ => ?_
  --> i : Fin N;  x✝ : i ∈ univ  ⊢ II (f * w.Di i g) = -II (w.Di i f * g)
  have : f*w.Di i g = (2:ℝ)•dp i k (f*(w.s i*g))-w.Di i f*g := by ext; simp [Di,w.ds,dot_self]; /-> x✝ : Cf N  ⊢ f x✝ * (2 * ((w.s i) x✝ * ((dp i k) g) x✝) + ‖k‖ ^ 2 * ((w.c i) x✝ * g x✝)) = 2 * (f x✝ * ((w.s i) x✝ * ((dp i k) g) x✝ + ‖k‖ ^ 2 * (g x✝ * (w.c i) x✝))) + 2 * ((w.s i) x✝ * g x✝ * ((dp i k) f) x✝) - (2 * ((w.s i) x✝ * ((dp i k) f) x✝) + ‖k‖ ^ 2 * ((w.c i) x✝ * f x✝)) * g x✝ -/ ring
  rw [this,map_sub,map_smul,dp,(h.r _).div]; /-> ⊢ 2 • 0 - II (w.Di i f * g) = -II (w.Di i f * g) -/ simp
lemma Dmul (g f) : w.D (g*f) = g*w.D f+w.X g*f := by
  simp only [D,X,mul_sum,sum_mul,← sum_add_distrib]
  --> ⊢ ∑ i, w.Di i (g * f) = ∑ x, (g * w.Di x f + 2 • (w.s x * (dp x k) g) * f)
  refine sum_congr rfl fun i _ => ?_
  --> i : Fin N;  x✝ : i ∈ univ  ⊢ w.Di i (g * f) = g * w.Di i f + 2 • (w.s i * (dp i k) g) * f
  ext; simp [Di]; /-> x✝ : Cf N  ⊢ 2 * ((w.s i) x✝ * (g x✝ * ((dp i k) f) x✝ + f x✝ * ((dp i k) g) x✝)) + ‖k‖ ^ 2 * ((w.c i) x✝ * (g x✝ * f x✝)) = g x✝ * (2 * ((w.s i) x✝ * ((dp i k) f) x✝) + ‖k‖ ^ 2 * ((w.c i) x✝ * f x✝)) + 2 * ((w.s i) x✝ * ((dp i k) g) x✝ * f x✝) -/ ring
lemma dρ (i v z) : dp i v (w.ρ z) = -(dot k v • w.s i) := by simp [ρ,w.dc]
lemma Aρ (W f z) : AA W (w.ρ z*f) = w.ρ z*AA W f+w.D f := by
  have : Lap (w.ρ z*f) = w.ρ z*Lap f-w.D f := by
    simp only [Lap_a,D,mul_sum,← sum_sub_distrib]
    --> ⊢ ∑ i, ∑ m, (dp i (e2 m)) ((dp i (e2 m)) (w.ρ z * f)) = ∑ x, (∑ i, w.ρ z * (dp x (e2 i)) ((dp x (e2 i)) f) - w.Di x f)
    refine sum_congr rfl fun i _ => ?_
    --> i : Fin N;  x✝ : i ∈ univ
    --> ⊢ ∑ m, (dp i (e2 m)) ((dp i (e2 m)) (w.ρ z * f)) = ∑ i_1, w.ρ z * (dp i (e2 i_1)) ((dp i (e2 i_1)) f) - w.Di i f
    ext; simp [Di,dρ,w.ds,dp_dec i k,nsq]; /-> x✝ : Cf N  ⊢ (long) -/ ring
  simp only [AA,this]; /-> ⊢ W * (w.ρ z * f) - (w.ρ z * Lap f - w.D f) = w.ρ z * (W * f - Lap f) + w.D f -/ ring
lemma dD (i v f) : dp i v (w.D f) = w.D (dp i v f)+dot k v • w.rot.Di i f := by
  have this (j) : dp i v (w.Di j f) = w.Di j (dp i v f)+if i=j then dot k v • w.rot.Di j f else 0 := by
    ext; /-> x✝ : Cf N  ⊢ ((dp i v) (w.Di j f)) x✝ = (w.Di j ((dp i v) f) + if i = j then dot k v • w.rot.Di j f else 0) x✝ -/ split_ifs with h <;> simp [Di,w.ds,w.dc,h,dp_comm _ _ v k] <;> ring
  simp [D,this,sum_add_distrib]
lemma DD (i f) : w.rot.Di i (w.D f) = w.D (w.rot.Di i f)+(4*‖k‖^2) • dp i k f := by
  have l (j) : w.rot.Di i (w.Di j f) = w.Di j (w.rot.Di i f)+if i=j then (4*‖k‖^2) • dp j k f else 0 := by
    ext x; split_ifs with h
    --> x : Cf N;  h : i = j
    --> ⊢ (w.rot.Di i (w.Di j f)) x = (w.Di j (w.rot.Di i f) + (4 * ‖k‖ ^ 2) • (dp j k) f) x
    · simp [Di,w.ds,w.dc,h,dot_self]; linear_combination 4*‖k‖^2*dp j k f x*w.one j x
    --> x : Cf N;  h : ¬i = j  ⊢ (w.rot.Di i (w.Di j f)) x = (w.Di j (w.rot.Di i f) + 0) x
    · simp [Di,w.ds,w.dc,h,Ne.symm h,dp_comm i j]; /-> ⊢ 2 * ((w.c i) x * (2 * ((w.s j) x * ((dp j k) ((dp i k) f)) x) + ‖k‖ ^ 2 * ((w.c j) x * ((dp i k) f) x))) + -(‖k‖ ^ 2 * ((w.s i) x * (2 * ((w.s j) x * ((dp j k) f) x) + ‖k‖ ^ 2 * ((w.c j) x * f x)))) = 2 * ((w.s j) x * (2 * ((w.c i) x * ((dp j k) ((dp i k) f)) x) + -(‖k‖ ^ 2 * ((w.s i) x * ((dp j k) f) x)))) + ‖k‖ ^ 2 * ((w.c j) x * (2 * ((w.c i) x * ((dp i k) f) x) + -(‖k‖ ^ 2 * ((w.s i) x * f x)))) -/ ring
  have : w.rot.Di i (w.D f) = ∑ j, w.rot.Di i (w.Di j f) := by
    simp only [D,Di.eq_1 w.rot,map_sum,mul_sum,smul_sum,sum_add_distrib]
  rw [this]; /-> ⊢ ∑ j, w.rot.Di i (w.Di j f) = w.D (w.rot.Di i f) + (4 * ‖k‖ ^ 2) • (dp i k) f -/ simp [D,l,sum_add_distrib]
lemma half (h : Sz f) (g) : 2*II (g*f*w.D f) = -II (w.X g*(f*f)) := by
  have := w.anti (h.l g) f
  --> this : II (g * f * w.D f) = -II (w.D (g * f) * f)
  rw [Dmul,add_mul,map_add] at this; ring_nf at this ⊢; /-> this : II (g * f * w.D f) = -II (g * f * w.D f) - II (f ^ 2 * w.X g)  ⊢ II (g * f * w.D f) * 2 = -II (f ^ 2 * w.X g) -/ linarith
lemma kin (h : Sz f) : KK (w.D f) (w.D f)+KK (w.D (w.D f)) f =
    ‖k‖^2*∑ i, II (w.rot.Di i f*w.rot.Di i f)+4*‖k‖^2*∑ i, II (dp i k f*dp i k f) := by
  simp only [KK,mul_sum,← sum_add_distrib]
  --> ⊢ ∑ x, ∑ x_1, (II ((dp x (e2 x_1)) (w.D f) * (dp x (e2 x_1)) (w.D f)) + II ((dp x (e2 x_1)) (w.D (w.D f)) * (dp x (e2 x_1)) f)) = ∑ x, (‖k‖ ^ 2 * II (w.rot.Di x f * w.rot.Di x f) + 4 * ‖k‖ ^ 2 * II ((dp x k) f * (dp x k) f))
  refine sum_congr rfl fun i _ => ?_
  --> i : Fin N;  x✝ : i ∈ univ
  --> ⊢ ∑ x, (II ((dp i (e2 x)) (w.D f) * (dp i (e2 x)) (w.D f)) + II ((dp i (e2 x)) (w.D (w.D f)) * (dp i (e2 x)) f)) = ‖k‖ ^ 2 * II (w.rot.Di i f * w.rot.Di i f) + 4 * ‖k‖ ^ 2 * II ((dp i k) f * (dp i k) f)
  have this (v) : II (dp i v (w.D f)*dp i v (w.D f))+II (dp i v (w.D (w.D f))*dp i v f) =
      dot k v^2*II (w.rot.Di i f*w.rot.Di i f)+4*‖k‖^2*II (dp i k f*(dot k v • dp i v f)) := by
    rw [mul_comm _ (dp i v f),w.dD i v (w.D f),DD]
    --> ⊢ … + II ((dp i v) f * (w.D ((dp i v) (w.D f)) + dot k v • (w.D (w.rot.Di i f) + (4 * ‖k‖ ^ 2) • (dp i k) f))) = …
    simp only [mul_add,map_add,mul_smul_comm,map_smul,w.anti (h.dp i v)]
    --> ⊢ … + (-II (w.D ((dp i v) f) * (dp i v) (w.D f)) + dot k v • (-II (w.D ((dp i v) f) * w.rot.Di i f) + (4 * ‖k‖ ^ 2) • II ((dp i v) f * (dp i k) f))) = … + dot k v • (4 * ‖k‖ ^ 2 * II ((dp i k) f * (dp i v) f))
    simp only [dD,mul_add,add_mul,map_add,mul_smul_comm,smul_mul_assoc,map_smul,smul_eq_mul]
    --> ⊢ II (w.D ((dp i v) f) * w.D ((dp i v) f)) + dot k v * II (w.rot.Di i f * w.D ((dp i v) f)) + (dot k v * … + dot k v * (dot k v * II (w.rot.Di i f * w.rot.Di i f))) + (-(II (w.D ((dp i v) f) * w.D ((dp i v) f)) + dot k v * II (w.D ((dp i v) f) * w.rot.Di i f)) + (dot k v * -II (w.D ((dp i v) f) * w.rot.Di i f) + dot k v * (4 * ‖k‖ ^ 2 * II ((dp i v) f * (dp i k) f)))) = … + dot k v * …
    ring_nf
  have e := congr(II (dp i k f * $(dp_dec i k f)))
  --> e : II ((dp i k) f * (dp i k) f) = II ((dp i k) f * (k.ofLp 0 • (dp i (e2 0)) f + k.ofLp 1 • (dp i (e2 1)) f))
  simp only [this,Fin.sum_univ_two,dot_e2,e,mul_add,map_add,nsq]; ring
def M (W f : Rg (Cf N)) := QQ W (w.D f) (w.D f)+QQ W (w.D (w.D f)) f
lemma Meq (h : Sz f) : w.M W f = ‖k‖^2*∑ i, II (w.rot.Di i f*w.rot.Di i f)+4*‖k‖^2*∑ i, II (dp i k f*dp i k f)+II (w.X (w.X W)*(f*f))/2 := by
  rw [← w.kin h]
  --> ⊢ w.M W f = KK (w.D f) (w.D f) + KK (w.D (w.D f)) f + II (w.X (w.X W) * (f * f)) / 2
  have a := w.anti (h.l W) (w.D f)
  --> a : II (W * f * w.D (w.D f)) = -II (w.D (W * f) * w.D f)
  have b := w.half h (w.X W)
  --> b : 2 * II (w.X W * f * w.D f) = -II (w.X (w.X W) * (f * f))
  rw [Dmul,add_mul,map_add] at a
  --> a : II (W * f * w.D (w.D f)) = -(II (W * w.D f * w.D f) + II (w.X W * f * w.D f))
  unfold M QQ; ring_nf at a b ⊢; /-> a : II (W * f * w.D (w.D f)) = -II (W * w.D f ^ 2) - II (f * w.D f * w.X W);  b : II (f * w.D f * w.X W) * 2 = -II (f ^ 2 * w.X (w.X W))  ⊢ II (W * w.D f ^ 2) + KK (w.D f) (w.D f) + KK (w.D (w.D f)) f + II (W * f * w.D (w.D f)) = II (f ^ 2 * w.X (w.X W)) * (1 / 2) + KK (w.D f) (w.D f) + KK (w.D (w.D f)) f -/ linarith
def err (f r : Rg (Cf N)) (z ω : ℝ) := II (w.D f*w.D r)-2*ω*II (w.D f*(w.ρ z*r))+ω^2*II (w.ρ z*f*(w.ρ z*r))
lemma ineq (y : Sy W) (p : ∀ f, Good f → 0 ≤ QQ W f f) (h : Good f) (z ω : ℝ) (o : 0≤ω) :
    0 ≤ w.M W f+3/2*ω^2*II (w.X (w.ρ z)*(f*f))+2*ω^3*II (w.ρ z*w.ρ z*(f*f))+w.err f (AA W f) z ω := by
  have s : Sy (w.ρ z) := fun σ x => by simp only [ρ,Rg.sub_a,w.sc σ,Rg.C_a]
  have d : Good (w.D f) := by simpa [Aρ] using ((h.mul s).A y).sub ((h.A y).mul s)
  have u := ((h.mul s).smul ω).sub d
  --> u : Good (ω • (w.ρ z * f) - w.D f)
  have a := add_nonneg (p _ u) (mul_nonneg (mul_nonneg zero_le_two o) u.1.sq)
  --> a : 0 ≤ QQ W (ω • (w.ρ z * f) - w.D f) (ω • (w.ρ z * f) - w.D f) + 2 * ω * II ((ω • (w.ρ z * f) - w.D f) * (ω • (w.ρ z * f) - w.D f))
  have b := w.anti d.1 (AA W f)
  --> b : II (w.D f * w.D (AA W f)) = -II (w.D (w.D f) * AA W f)
  have c := congr(ω^2 * $(w.half h.1 (w.ρ z)))
  --> c : ω ^ 2 * (2 * II (w.ρ z * f * w.D f)) = ω ^ 2 * -II (w.X (w.ρ z) * (f * f))
  simp only [QQsub,QQl,QQr] at a
  --> a : 0 ≤ ω * (ω * QQ W (w.ρ z * f) (w.ρ z * f)) - 2 * (ω * QQ W (w.D f) (w.ρ z * f)) + QQ W (w.D f) (w.D f) + …
  simp only [QA (h.1.l (w.ρ z)),QA d.1,Aρ,mul_add,mul_sub,sub_mul,map_add,map_sub,mul_smul_comm,smul_mul_assoc,map_smul,smul_eq_mul] at a
  --> a : 0 ≤ ω * (ω * II (w.ρ z * f * (w.ρ z * AA W f))) + ω * (ω * II (w.ρ z * f * w.D f)) - (2 * (ω * II (w.D f * (w.ρ z * AA W f))) + 2 * (ω * II (w.D f * w.D f))) + II (w.D f * AA W (w.D f)) + (2 * ω * (ω * (ω * II (w.ρ z * f * (w.ρ z * f)))) - 2 * ω * (ω * II (w.D f * (w.ρ z * f))) - (2 * ω * (ω * II (w.ρ z * f * w.D f)) - 2 * ω * II (w.D f * w.D f)))
  rw [M,err,QA d.1,QA (w.szD d.1)]
  --> ⊢ 0 ≤ II (w.D f * AA W (w.D f)) + II (w.D (w.D f) * AA W f) + … + … + (II (w.D f * w.D (AA W f)) - 2 * ω * II (w.D f * (w.ρ z * AA W f)) + ω ^ 2 * II (w.ρ z * f * (w.ρ z * AA W f)))
  ring_nf at a b c ⊢; linarith
lemma Disq (i f) : II (w.Di i f*w.Di i f)+II (w.rot.Di i f*w.rot.Di i f) = 4*II (dp i k f*dp i k f)+(‖k‖^2)^2*II (f*f) := by
  rw [← II_C,← II_C,← map_add,← map_add]; congr 1; ext x; simp only [Di,rot_c,rot_s,Rg.add_a,Rg.mul_a,Rg.smul_a,Rg.C_a,Rg.neg_a]
  --> x : Cf N
  --> ⊢ (2 * ((w.s i) x * ((dp i k) f) x) + ‖k‖ ^ 2 * ((w.c i) x * f x)) * (2 * ((w.s i) x * ((dp i k) f) x) + ‖k‖ ^ 2 * ((w.c i) x * f x)) + (2 * ((w.c i) x * ((dp i k) f) x) + ‖k‖ ^ 2 * (-(w.s i) x * f x)) * (2 * ((w.c i) x * ((dp i k) f) x) + ‖k‖ ^ 2 * (-(w.s i) x * f x)) = 4 * (((dp i k) f) x * ((dp i k) f) x) + (‖k‖ ^ 2) ^ 2 * (f x * f x)
  linear_combination (4*dp i k f x^2+‖k‖^4*f x^2)*w.one i x
lemma XX (W x) : w.X (w.X W) x+w.rot.X (w.rot.X W) x = 4*∑ i, ∑ j, (w.c i x*w.c j x+w.s i x*w.s j x)*dp i k (dp j k W) x := by
  simp only [X,map_sum,mul_sum,smul_sum,Rg.sum_a,← sum_add_distrib]
  --> ⊢ ∑ x_1, ∑ x_2, ((2 • (w.s x_1 * (dp x_1 k) (2 • (w.s x_2 * (dp x_2 k) W)))) x + (2 • (w.rot.s x_1 * (dp x_1 k) (2 • (w.rot.s x_2 * (dp x_2 k) W)))) x) = ∑ x_1, ∑ i, 4 * (((w.c x_1) x * (w.c i) x + (w.s x_1) x * (w.s i) x) * ((dp x_1 k) ((dp i k) W)) x)
  refine sum_congr rfl fun i _ => sum_congr rfl fun j _ => ?_
  --> i : Fin N;  x✝¹ : i ∈ univ;  j : Fin N;  x✝ : j ∈ univ
  --> ⊢ (2 • (w.s i * (dp i k) (2 • (w.s j * (dp j k) W)))) x + (2 • (w.rot.s i * (dp i k) (2 • (w.rot.s j * (dp j k) W)))) x = 4 * (((w.c i) x * (w.c j) x + (w.s i) x * (w.s j) x) * ((dp i k) ((dp j k) W)) x)
  by_cases h : i=j <;> simp [w.ds,w.dc,h] <;> ring
lemma Xρ (z z') : w.X (w.ρ z)+w.rot.X (w.rot.ρ z') = CC (∑ i : Fin N, -2*‖k‖^2) := by
  ext x; simp only [X,← sum_add_distrib,Rg.sum_a,Rg.C_a]
  --> x : Cf N
  --> ⊢ ∑ i, (2 • (w.s i * (dp i k) (w.ρ z)) + 2 • (w.rot.s i * (dp i k) (w.rot.ρ z'))) x = ∑ i, -2 * ‖k‖ ^ 2
  refine sum_congr rfl fun i _ => ?_
  --> i : Fin N;  x✝ : i ∈ univ
  --> ⊢ (2 • (w.s i * (dp i k) (w.ρ z)) + 2 • (w.rot.s i * (dp i k) (w.rot.ρ z'))) x = -2 * ‖k‖ ^ 2
  simp [dρ,dot_self]; /-> ⊢ -(2 * (‖k‖ ^ 2 * ((w.s i) x * (w.s i) x))) + -(2 * (‖k‖ ^ 2 * ((w.c i) x * (w.c i) x))) = -(2 * ‖k‖ ^ 2) -/ linear_combination -2*‖k‖^2*w.one i x
lemma Dbd (h : Sz f) : II (w.D f*w.D f) ≤ N*(4+N)*(1+‖k‖^2)^2*H1 f := by
  have a : II (w.D f*w.D f) ≤ N*∑ i, II (w.Di i f*w.Di i f) := by
    rw [← map_sum,← II_C]
    --> ⊢ II (w.D f * w.D f) ≤ II (CC ↑N * ∑ x, w.Di x f * w.Di x f)
    refine Sz.mono ((w.szD h).l _) (by unfold Di; sz) fun x => ?_
    --> x : Cf N  ⊢ (w.D f * w.D f) x ≤ (CC ↑N * ∑ x, w.Di x f * w.Di x f) x
    simp only [Rg.mul_a,Rg.C_a]
    --> ⊢ (w.D f) x * (w.D f) x ≤ ↑N * (∑ x, w.Di x f * w.Di x f) x
    simpa [D,sq] using sq_sum_le_card_mul_sum_sq (s:=univ) (f:=fun i => w.Di i f x)
  have b (i) : II (w.Di i f*w.Di i f) ≤ 4*‖k‖^2*∑ m, II (dp i (e2 m) f*dp i (e2 m) f)+(‖k‖^2)^2*II (f*f) := by
    have a : Sz (w.rot.Di i f) := by unfold Di; /-> ⊢ Sz (2 • (w.rot.s i * (dp i k) f) + ‖k‖ ^ 2 • (w.rot.c i * f)) -/ sz
    have : II (dp i k f*dp i k f) ≤ ‖k‖^2*∑ m, II (dp i (e2 m) f*dp i (e2 m) f) := by
      rw [← map_sum,← II_C]
      --> ⊢ II ((dp i k) f * (dp i k) f) ≤ II (CC (‖k‖ ^ 2) * ∑ x, (dp i (e2 x)) f * (dp i (e2 x)) f)
      refine Sz.mono (by sz) (by sz) fun x => ?_
      --> x : Cf N  ⊢ ((dp i k) f * (dp i k) f) x ≤ (CC (‖k‖ ^ 2) * ∑ x, (dp i (e2 x)) f * (dp i (e2 x)) f) x
      simp [dp_dec i k,nsq]; /-> ⊢ (k.ofLp 0 * ((dp i (e2 0)) f) x + k.ofLp 1 * ((dp i (e2 1)) f) x) * (k.ofLp 0 * ((dp i (e2 0)) f) x + k.ofLp 1 * ((dp i (e2 1)) f) x) ≤ (k.ofLp 0 ^ 2 + k.ofLp 1 ^ 2) * (((dp i (e2 0)) f) x * ((dp i (e2 0)) f) x + ((dp i (e2 1)) f) x * ((dp i (e2 1)) f) x) -/ nlinarith [sq_nonneg (k 0*dp i (e2 1) f x-k 1*dp i (e2 0) f x)]
    linarith [a.sq,w.Disq i f]
  refine a.trans ?_
  --> ⊢ ↑N * ∑ i, II (w.Di i f * w.Di i f) ≤ ↑N * (4 + ↑N) * (1 + ‖k‖ ^ 2) ^ 2 * H1 f
  rw [mul_assoc,mul_assoc]; gcongr
  --> ⊢ ∑ i, II (w.Di i f * w.Di i f) ≤ (4 + ↑N) * ((1 + ‖k‖ ^ 2) ^ 2 * H1 f)
  refine (sum_le_sum fun i _ => b i).trans ?_
  --> ⊢ ∑ i, (4 * ‖k‖ ^ 2 * ∑ m, II ((dp i (e2 m)) f * (dp i (e2 m)) f) + (‖k‖ ^ 2) ^ 2 * II (f * f)) ≤ …
  rw [sum_add_distrib,← mul_sum,← KK]; simp [H1]
  --> ⊢ 4 * ‖k‖ ^ 2 * KK f f + ↑N * ((‖k‖ ^ 2) ^ 2 * II (f * f)) ≤ (4 + ↑N) * ((1 + ‖k‖ ^ 2) ^ 2 * (II (f * f) + KK f f))
  have := h.sq; have := KK0 h
  --> this✝ : 0 ≤ II (f * f);  this : 0 ≤ KK f f
  rw [← sub_nonneg]; generalize II (f*f) = q at *; ring_nf; /-> q : ℝ;  b : ∀ (i : Fin N), II (w.Di i f * w.Di i f) ≤ … + (‖k‖ ^ 2) ^ 2 * q;  this : 0 ≤ q  ⊢ 0 ≤ ↑N * ‖k‖ ^ 2 * q * 2 + ↑N * ‖k‖ ^ 2 * KK f f * 2 + ↑N * ‖k‖ ^ 4 * KK f f + ↑N * q + ↑N * KK f f + ‖k‖ ^ 2 * q * 8 + ‖k‖ ^ 2 * KK f f * 4 + ‖k‖ ^ 4 * q * 4 + ‖k‖ ^ 4 * KK f f * 4 + q * 4 + KK f f * 4 -/ positivity
lemma ρbd {z Z} (hz : |z| ≤ Z) (h : Sz f) : II (w.ρ z*f*(w.ρ z*f)) ≤ (N+Z)^2*II (f*f) := by
  rw [mul_mul_mul_comm]
  --> ⊢ II (w.ρ z * w.ρ z * (f * f)) ≤ (↑N + Z) ^ 2 * II (f * f)
  refine (le_abs_self _).trans (Wbd (fun x => ?_) h)
  --> x : Cf N  ⊢ |(w.ρ z * w.ρ z) x| ≤ (↑N + Z) ^ 2
  rw [Rg.mul_a,abs_mul,← sq]; gcongr
  --> ⊢ |(w.ρ z) x| ≤ ↑N + Z
  refine (abs_sub _ _).trans (add_le_add ?_ hz)
  --> ⊢ |↑(∑ i, w.c i) x| ≤ ↑N
  change |(∑ i, w.c i) x| ≤ _
  --> ⊢ |(∑ i, w.c i) x| ≤ ↑N
  rw [Rg.sum_a]
  --> ⊢ |∑ i, (w.c i) x| ≤ ↑N
  refine (abs_sum_le_sum_abs _ _).trans ((sum_le_sum (g:=fun _ => 1) fun i _ => ?_).trans (by simp))
  --> i : Fin N;  x✝ : i ∈ univ  ⊢ |(w.c i) x| ≤ 1
  rw [← sq_le_one_iff_abs_le_one]; /-> ⊢ (w.c i) x ^ 2 ≤ 1 -/ nlinarith [w.one i x]
lemma errbd {z Z ω O H t} (hz : |z| ≤ Z) (o : 0≤ω) (oo : ω≤O) (ht : 0<t) (h : Sz f) (r : Sz g) (hf : H1 f ≤ H) (hg : H1 g ≤ t^2*H) :
    w.err f g z ω ≤ (1+O)^2*(N*(4+N)+(N+Z)^2)*H*t*(1+‖k‖^2)^2 := by
  let C := (N*(4+N)+(N+Z)^2)*(1+‖k‖^2)^2
  have c : 0≤C := by positivity
  have a {f} (h : Sz f) : II (w.D f*w.D f) ≤ C*H1 f := (w.Dbd h).trans (by have := H0 h; unfold C; gcongr; /-> h✝ : Sz f✝;  hf : H1 f✝ ≤ H;  this : 0 ≤ H1 f  ⊢ ↑N * (4 + ↑N) ≤ ↑N * (4 + ↑N) + (↑N + Z) ^ 2 -/ nlinarith)
  have b {f} (h : Sz f) : II (w.ρ z*f*(w.ρ z*f)) ≤ C*H1 f := (w.ρbd hz h).trans (by
    --> h✝ : Sz f✝;  hf : H1 f✝ ≤ H  ⊢ (↑N + Z) ^ 2 * II (f * f) ≤ C * H1 f
    have := h.sq; have := KK0 h; unfold C H1; generalize N+Z = y; rw [← sub_nonneg]; generalize II (f*f) = q at *; ring_nf; positivity)
  have l {u v : Rg (Cf N)} (s : Sz u) (s' : Sz v) (a : II (u*u) ≤ C*H1 f) (b : II (v*v) ≤ C*H1 g) : |II (u*v)| ≤ C*H*t := by
    grw [hf] at a; grw [hg] at b
    --> a : II (u * u) ≤ C * H;  b : II (v * v) ≤ C * (t ^ 2 * H)
    have := mul_le_mul_of_nonneg_left a (sq_nonneg t)
    --> this : t ^ 2 * II (u * u) ≤ t ^ 2 * (C * H)
    rw [abs_le]; /-> ⊢ -(C * H * t) ≤ II (u * v) ∧ II (u * v) ≤ C * H * t -/ constructor <;> apply le_of_mul_le_mul_left _ ht <;> linarith [s.amgm s' t,s.amgm s' (-t)]
  have p := (abs_le.1 (l (w.szD h) (w.szD r) (a h) (a r))).2
  --> p : II (w.D f * w.D g) ≤ C * H * t
  have q := (abs_le.1 (l (w.szD h) (r.l _) (a h) (b r))).1
  --> q : -(C * H * t) ≤ II (w.D f * (w.ρ z * g))
  have s := (abs_le.1 (l (h.l _) (r.l _) (b h) (b r))).2
  --> s : II (w.ρ z * f * (w.ρ z * g)) ≤ C * H * t
  have := (H0 h).trans hf
  --> this : 0 ≤ H
  calc _ ≤ (1+ω)^2*(C*H*t) := by unfold err; /-> ⊢ II (w.D f * w.D g) - 2 * ω * II (w.D f * (w.ρ z * g)) + ω ^ 2 * II (w.ρ z * f * (w.ρ z * g)) ≤ (1 + ω) ^ 2 * (C * H * t) -/ linear_combination p+2*ω*q+ω^2*s
    _ ≤ (1+O)^2*(C*H*t) := by gcongr
    _ = _ := by ring
end Wave
def pr (i : Fin N) : Cf N →L[ℝ] Space := .proj i
@[simp] lemma pr_a (i) (x : Cf N) : pr i x = x i := rfl
lemma exWave (N k) : ∃ w : Wave N k, (∀ i x, w.c i x = cos (dot k (x i))) ∧ ∀ i x, w.s i x = sin (dot k (x i)) := by
  let c := mkR cos ⟨contDiff_cos,fun n => ⟨0,1,fun x => by simpa [norm_iteratedFDeriv_eq_norm_iteratedDeriv] using abs_iteratedDeriv_cos_le_one n x⟩⟩
  let s := mkR sin ⟨contDiff_sin,fun n => ⟨0,1,fun x => by simpa [norm_iteratedFDeriv_eq_norm_iteratedDeriv] using abs_iteratedDeriv_sin_le_one n x⟩⟩
  have ca (x) : c x = cos x := rfl
  have sa (x) : s x = sin x := rfl
  have a (v x) : dd v c x = -(v*s x) := by change fderiv ℝ cos x v = _; /-> ⊢ (fderiv ℝ cos x) v = -(v * s x) -/ simp [sa]
  have b (v x) : dd v s x = v*c x := by change fderiv ℝ sin x v = _; /-> ⊢ (fderiv ℝ sin x) v = v * c x -/ simp [ca]
  refine ⟨⟨fun i => pb c (innerSL ℝ k ∘L pr i),fun i => pb s (innerSL ℝ k ∘L pr i),?_,?_,by simp [ca,sa],?_,?_⟩,by simp [ca,dot_eq],by simp [sa,dot_eq]⟩
  --> ⊢ ∀ (i j : Fin N) (v : Space), (dp i v) (pb c ((innerSL ℝ) k ∘SL pr j)) = if i = j then -(dot k v • pb s ((innerSL ℝ) k ∘SL pr j)) else 0
  iterate 2 (intro i j v; ext; by_cases h : i=j <;> simp [dp,a,b,h,dot_eq])
  --> ⊢ Sy (∑ i, pb c ((innerSL ℝ) k ∘SL pr i))
  all_goals intro σ x; simp; exact Fintype.sum_equiv σ _ _ fun _ => rfl
def SS (k : Space) (z z' : ℝ) (x : Cf N) := (∑ i, cos (dot k (x i))-z)^2+(∑ i, sin (dot k (x i))-z')^2
lemma Hs_R (k) (W : Rg (Cf N)) : ∃ g : Rg (Cf N), ∀ x, g x = Hs k W x := by
  obtain ⟨w,c,s⟩ := exWave N k
  --> w : Wave N k;  c : ∀ (i : Fin N) (x : Cf N), (w.c i) x = cos (dot k (x i))
  --> s : ∀ (i : Fin N) (x : Cf N), (w.s i) x = sin (dot k (x i))
  exact ⟨(1/4:ℝ)•(w.X (w.X W)+w.rot.X (w.rot.X W)),fun x => by rw [Rg.smul_a,Rg.add_a,w.XX]; /-> x : Cf N  ⊢ 1 / 4 * (4 * ∑ i, ∑ j, ((w.c i) x * (w.c j) x + (w.s i) x * (w.s j) x) * ((dp i k) ((dp j k) W)) x) = Hs k W x -/ simp [Hs,c,s,dot_sub,cos_sub]⟩
theorem third {W : Rg (Cf N)} (b : B1 W) (y : Sy W) {e} (h : ¬LB W e) (Z O ε : ℝ) (he : 0<ε) :
    ∃ f, Good f ∧ II (f*f)=1 ∧ QQ W f f ≤ e ∧ ∀ k z z' ω, |z|≤Z → |z'|≤Z → 0≤ω → ω≤O →
    0 ≤ 12*‖k‖^2*∑ i, II (dp i k f*dp i k f)+N*(‖k‖^2)^3+2*(∫ x, Hs k W x*(f*f) x)-12*ω^2*‖k‖^2*N
      +16*ω^3*(∫ x, SS k z z' x*(f*f) x)+ε*(1+‖k‖^2)^2 := by
  obtain ⟨E,l,p,a⟩ := ground b y h
  --> E : ℝ;  l : E < e;  p : ∀ (f : Rg (Cf N)), Good f → 0 ≤ QQ (W - CC E) f f
  --> a : ∀ ε > 0, ∃ f, Good f ∧ II (f * f) = 1 ∧ H1 (AA (W - CC E) f) ≤ ε
  obtain ⟨C,hC⟩ := b.1
  --> C : ℝ;  hC : ∀ (x : Cf N), |W x| ≤ C
  let H := |e+C|+1
  obtain ⟨t,t0,ht⟩ := exists_pos_mul_lt (half_pos he) ((1+2*O)^2*(N*(4+N)+(N+Z)^2)*H)
  --> t : ℝ;  t0 : 0 < t;  ht : (1 + 2 * O) ^ 2 * (↑N * (4 + ↑N) + (↑N + Z) ^ 2) * H * t < ε / 2
  have l' := sub_pos.2 l
  --> l' : 0 < e - E
  obtain ⟨f,g,n,r⟩ := a (min (t^2*H) ((e-E)^2)) (by positivity)
  --> f : Rg (Cf N);  g : Good f;  n : II (f * f) = 1
  --> r : H1 (AA (W - CC E) f) ≤ min (t ^ 2 * H) ((e - E) ^ 2)
  rw [le_min_iff] at r
  --> r : H1 (AA (W - CC E) f) ≤ t ^ 2 * H ∧ H1 (AA (W - CC E) f) ≤ (e - E) ^ 2
  have y' : Sy (W-CC E) := fun σ x => by simp [y σ]
  have sr := (g.A y').1
  --> sr : Sz (AA (W - CC E) f)
  have q : QQ W f f ≤ e := by
    have := g.1.amgm sr (e-E)
    --> this : 2 * (e - E) * II (f * AA (W - CC E) f) ≤ (e - E) ^ 2 * II (f * f) + II (AA (W - CC E) f * AA (W - CC E) f)
    rw [← QA g.1,QQC,n] at this
    --> this : 2 * (e - E) * (QQ W f f - E * 1) ≤ (e - E) ^ 2 * 1 + II (AA (W - CC E) f * AA (W - CC E) f)
    have r := r.2; unfold H1 at r
    --> r : II (AA (W - CC E) f * AA (W - CC E) f) + KK (AA (W - CC E) f) (AA (W - CC E) f) ≤ (e - E) ^ 2
    apply le_of_mul_le_mul_left _ l'; /-> ⊢ (e - E) * QQ W f f ≤ (e - E) * e -/ linarith [KK0 sr]
  have hH : H1 f ≤ H := by
    have := (abs_le.1 (Wbd hC g.1)).1
    --> this : -(C * II (f * f)) ≤ II (W * (f * f))
    rw [n] at this; unfold QQ at q; unfold H1 H; /-> q : KK f f + II (W * (f * f)) ≤ e;  this : -(C * 1) ≤ II (W * (f * f))  ⊢ II (f * f) + KK f f ≤ |e + C| + 1 -/ linarith [le_abs_self (e+C)]
  refine ⟨f,g,n,q,fun k z z' ω hz hz' o oo => ?_⟩
  --> k : Space;  z z' ω : ℝ;  hz : |z| ≤ Z;  hz' : |z'| ≤ Z;  o : 0 ≤ ω;  oo : ω ≤ O
  obtain ⟨w,c,s⟩ := exWave N k
  --> w : Wave N k;  c : ∀ (i : Fin N) (x : Cf N), (w.c i) x = cos (dot k (x i))
  --> s : ∀ (i : Fin N) (x : Cf N), (w.s i) x = sin (dot k (x i))
  have i1 := w.ineq y' p g z (2*ω) (by linarith)
  --> i1 : 0 ≤ w.M (W - CC E) f + 3 / 2 * (2 * ω) ^ 2 * II (w.X (w.ρ z) * (f * f)) + 2 * (2 * ω) ^ 3 * II (w.ρ z * w.ρ z * (f * f)) + w.err f (AA (W - CC E) f) z (2 * ω)
  have i2 := w.rot.ineq y' p g (-z') (2*ω) (by linarith)
  --> i2 : 0 ≤ w.rot.M (W - CC E) f + 3 / 2 * (2 * ω) ^ 2 * II (w.rot.X (w.rot.ρ (-z')) * (f * f)) + 2 * (2 * ω) ^ 3 * II (w.rot.ρ (-z') * w.rot.ρ (-z') * (f * f)) + w.rot.err f (AA (W - CC E) f) (-z') (2 * ω)
  have e1 := w.errbd (ω:=2*ω) (O:=2*O) hz (by linarith) (by linarith) t0 g.1 sr hH r.1
  --> e1 : w.err f (AA (W - CC E) f) z (2 * ω) ≤ (1 + 2 * O) ^ 2 * (↑N * (4 + ↑N) + (↑N + Z) ^ 2) * H * t * (1 + ‖k‖ ^ 2) ^ 2
  have e2 := w.rot.errbd (z:= -z') (Z:=Z) (ω:=2*ω) (O:=2*O) (by simpa) (by linarith) (by linarith) t0 g.1 sr hH r.1
  --> e2 : w.rot.err f (AA (W - CC E) f) (-z') (2 * ω) ≤ (1 + 2 * O) ^ 2 * (↑N * (4 + ↑N) + (↑N + Z) ^ 2) * H * t * (1 + ‖k‖ ^ 2) ^ 2
  rw [Wave.Meq _ g.1] at i1 i2
  --> i1 : 0 ≤ ‖k‖ ^ 2 * ∑ i, II (w.rot.Di i f * w.rot.Di i f) + 4 * ‖k‖ ^ 2 * ∑ i, II ((dp i k) f * (dp i k) f) + II (w.X (w.X (W - CC E)) * (f * f)) / 2 + … + … + w.err f (AA (W - CC E) f) z (2 * ω)
  --> i2 : 0 ≤ ‖k‖ ^ 2 * ∑ i, II (w.rot.rot.Di i f * w.rot.rot.Di i f) + 4 * ‖k‖ ^ 2 * ∑ i, II ((dp i k) f * (dp i k) f) + II (w.rot.X (w.rot.X (W - CC E)) * (f * f)) / 2 + … + … + …
  have a1 := sum_congr (s₁:=univ) rfl fun i _ => w.rot.Disq i f
  --> a1 : ∑ i, (II (w.rot.Di i f * w.rot.Di i f) + II (w.rot.rot.Di i f * w.rot.rot.Di i f)) = ∑ i, (4 * II ((dp i k) f * (dp i k) f) + (‖k‖ ^ 2) ^ 2 * II (f * f))
  simp [sum_add_distrib,← mul_sum,n] at a1
  --> a1 : ∑ x, II (w.rot.Di x f * w.rot.Di x f) + ∑ x, II (w.rot.rot.Di x f * w.rot.rot.Di x f) = 4 * ∑ i, II ((dp i k) f * (dp i k) f) + ↑N * (‖k‖ ^ 2) ^ 2
  have a2 := congr(II ($(w.Xρ z (-z'))*(f*f)))
  --> a2 : II ((w.X (w.ρ z) + w.rot.X (w.rot.ρ (-z'))) * (f * f)) = II (CC (∑ i, -2 * ‖k‖ ^ 2) * (f * f))
  rw [II_C,n,add_mul,map_add] at a2; simp at a2
  --> a2 : II (w.X (w.ρ z) * (f * f)) + II (w.rot.X (w.rot.ρ (-z')) * (f * f)) = -(↑N * (2 * ‖k‖ ^ 2))
  have a3 : II (w.X (w.X (W-CC E))*(f*f))+II (w.rot.X (w.rot.X (W-CC E))*(f*f)) = 4*∫ x, Hs k W x*(f*f) x := by
    rw [← map_add,← add_mul,((g.1.l _).l _).eq,← integral_const_mul]
    --> ⊢ ∫ (x : Cf N), ((w.X (w.X (W - CC E)) + w.rot.X (w.rot.X (W - CC E))) * (f * f)) x = ∫ (a : Cf N), 4 * (Hs k W a * (f * f) a)
    simp [w.XX,Hs,c,s,dot_sub,cos_sub,mul_assoc]
  have a4 : II (w.ρ z*w.ρ z*(f*f))+II (w.rot.ρ (-z')*w.rot.ρ (-z')*(f*f)) = ∫ x, SS k z z' x*(f*f) x := by
    rw [← map_add,← add_mul,((g.1.l _).l _).eq]; congr 1; ext x; rw [Rg.mul_a]; congr 1
    --> x : Cf N  ⊢ (w.ρ z * w.ρ z + w.rot.ρ (-z') * w.rot.ρ (-z')) x = SS k z z' x
    simp [Wave.ρ,SS,c,s]; /-> ⊢ (∑ x_1, cos (dot k (x x_1)) - z) * (∑ x_1, cos (dot k (x x_1)) - z) + (-∑ x_1, sin (dot k (x x_1)) + z') * (-∑ x_1, sin (dot k (x x_1)) + z') = (∑ x_1, cos (dot k (x x_1)) - z) ^ 2 + (∑ x_1, sin (dot k (x x_1)) - z') ^ 2 -/ ring
  linear_combination i1+i2+e1+e2+2*(1+‖k‖^2)^2*ht.le+‖k‖^2*a1+6*ω^2*a2+a3/2+16*ω^3*a4
end
end
section
open MeasureTheory Real Finset
noncomputable section
section
variable {T U : Type} [MeasurableSpace T] [MeasurableSpace U] {μ : Measure T} {ν : Measure U} {f g : T → ℝ} {a b : ℝ}
structure HI (μ : Measure T) (f : T → ℝ) (a : ℝ) : Prop where
  i : Integrable f μ
  e : ∫ x, f x ∂μ = a
lemma hi (h : Integrable f μ) : HI μ f (∫ x, f x ∂μ) := ⟨h,rfl⟩
lemma HI.add (h : HI μ f a) (k : HI μ g b) : HI μ (fun x => f x+g x) (a+b) := ⟨h.1.add k.1,by rw [integral_add h.1 k.1,h.2,k.2]⟩
lemma HI.sub (h : HI μ f a) (k : HI μ g b) : HI μ (fun x => f x-g x) (a-b) := ⟨h.1.sub k.1,by rw [integral_sub h.1 k.1,h.2,k.2]⟩
lemma HI.mul (h : HI μ f a) (c : ℝ) : HI μ (fun x => c*f x) (c*a) := ⟨h.1.const_mul c,by rw [integral_const_mul,h.2]⟩
lemma HI.sum {ι} (s : Finset ι) {f : ι → T → ℝ} {a : ι → ℝ} (h : ∀ i∈s, HI μ (f i) (a i)) : HI μ (fun x => ∑ i∈s, f i x) (∑ i∈s, a i) :=
  ⟨integrable_finset_sum _ fun i m => (h i m).1,by rw [integral_finset_sum _ fun i m => (h i m).1]; /-> ⊢ ∑ i ∈ s, ∫ (a : T), f i a ∂μ = ∑ i ∈ s, a i -/ exact sum_congr rfl fun i m => (h i m).2⟩
lemma HI.all {ι} [Fintype ι] {f : ι → T → ℝ} {a : ι → ℝ} (h : ∀ i, HI μ (f i) (a i)) : HI μ (fun x => ∑ i, f i x) (∑ i, a i) := HI.sum _ fun i _ => h i
lemma HI.to (h : HI μ f a) (k : ∀ x, f x = g x) (e : a=b) : HI μ g b := by rwa [← e,← funext k]
lemma HI.le (h : HI μ f a) (k : HI μ g b) (l : ∀ x, f x ≤ g x) : a≤b := h.2 ▸ k.2 ▸ integral_mono h.1 k.1 l
lemma HI.ae (h : HI μ f a) (k : HI μ g b) (l : ∀ᵐ x ∂μ, f x ≤ g x) : a≤b := h.2 ▸ k.2 ▸ integral_mono_ae h.1 k.1 l
lemma HI.on {s} (h : HI (μ.restrict s) f a) (k : HI (μ.restrict s) g b) (m : MeasurableSet s) (l : ∀ x∈s, f x ≤ g x) : a≤b := h.ae k (ae_restrict_of_forall_mem m l)
lemma HI.pos (h : HI μ f a) (l : ∀ x, 0 ≤ f x) : 0≤a := h.2 ▸ integral_nonneg l
lemma HI.const [IsFiniteMeasure μ] (c : ℝ) : HI μ (fun _ => c) (μ.real .univ*c) := ⟨integrable_const _,by simp⟩
lemma HI.ind {s} (m : MeasurableSet s) (h : HI (μ.restrict s) f a) : HI μ (s.indicator f) a := ⟨(integrable_indicator_iff m).2 h.1,by rw [integral_indicator m,h.2]⟩
lemma bdI (h : Integrable f μ) (m : Measurable g) (C) (b : ∀ x, |g x|≤C) : Integrable (fun x => f x*g x) μ :=
  h.mul_bdd m.aestronglyMeasurable (.of_forall b)
lemma HI.fub [SFinite μ] [SFinite ν] {F : T → U → ℝ} {G : U → ℝ} (i : Integrable (Function.uncurry F) (μ.prod ν)) (h : ∀ᵐ y ∂ν, ∫ x, F x y ∂μ = G y) :
    HI μ (fun x => ∫ y, F x y ∂ν) (∫ y, G y ∂ν) ∧ Integrable G ν :=
  ⟨⟨i.integral_prod_left,by rw [integral_integral_swap i]; exact integral_congr_ae h⟩,i.integral_prod_right.congr h⟩
lemma fub2 [SFinite μ] [SFinite ν] {F : T → U → ℝ} {q G v : U → ℝ} (p : Integrable f μ) (hq : Integrable q ν) (m : Measurable (Function.uncurry F))
    {u : T → ℝ} (hu : Integrable (fun x => f x*u x) μ) (hv : Integrable (fun y => v y*q y) ν) (b : ∀ x y, |F x y| ≤ u x*v y) (h : ∀ y, ∫ x, f x*F x y ∂μ = G y) :
    HI μ (fun x => f x*∫ y, F x y*q y ∂ν) (∫ y, G y*q y ∂ν) ∧ Integrable (fun y => G y*q y) ν := by
  simp_rw [← integral_const_mul]
  --> ⊢ HI μ (fun x => ∫ (a : U), f x * (F x a * q a) ∂ν) (∫ (y : U), G y * q y ∂ν) ∧ Integrable (fun y => G y * q y) ν
  refine HI.fub ((hu.mul_prod hv).mono (p.1.comp_fst.mul (m.aestronglyMeasurable.mul hq.1.comp_snd)) (.of_forall fun ⟨x,y⟩ => ?_)) (.of_forall fun y => ?_)
  --> x✝ : T × U;  x : T;  y : U
  --> ⊢ ‖Function.uncurry (fun x a => f x * (F x a * q a)) (x, y)‖ ≤ ‖f (x, y).1 * u (x, y).1 * (v (x, y).2 * q (x, y).2)‖
  · simp only [Function.uncurry,norm_mul,norm_eq_abs]
    --> ⊢ |f x| * (|F x y| * |q y|) ≤ |f x| * |u x| * (|v y| * |q y|)
    grw [(b x y).trans (le_abs_self _)]; rw [abs_mul]; /-> ⊢ |f x| * (|u x| * |v y| * |q y|) ≤ |f x| * |u x| * (|v y| * |q y|) -/ linarith
  --> y : U  ⊢ ∫ (x : T), f x * (F x y * q y) ∂μ = G y * q y
  · simp only [← mul_assoc,integral_mul_const,h]
lemma fub1 [SFinite μ] [SFinite ν] {F : T → U → ℝ} {q G : U → ℝ} (p : Integrable f μ) (hq : Integrable q ν) (m : Measurable (Function.uncurry F))
    (C) (b : ∀ x y, |F x y| ≤ C) (h : ∀ y, ∫ x, f x*F x y ∂μ = G y) :
    HI μ (fun x => f x*∫ y, F x y*q y ∂ν) (∫ y, G y*q y ∂ν) ∧ Integrable (fun y => G y*q y) ν :=
  fub2 p hq m (p.mul_const C) (hq.const_mul 1) (by simpa) h
lemma HI.mp {e : U → T} (m : MeasurePreserving e ν μ) (h : HI μ f a) : HI ν (fun x => f (e x)) a :=
  ⟨m.integrable_comp_of_integrable h.1,by rw [← integral_map m.aemeasurable (m.map_eq ▸ h.1.1),m.map_eq,h.2]⟩
end
abbrev HV {T : Type} [MeasureSpace T] := HI (volume : Measure T)
def G (a : ℝ) (r : Space) := exp (-a*‖r‖^2)
lemma G_pos (a r) : 0<G a r := exp_pos _
lemma G_le {a} (h : 0≤a) (r) : G a r ≤ 1 := exp_le_one_iff.2 (by nlinarith [sq_nonneg ‖r‖])
lemma G_comm (a x y) : G a (x-y) = G a (y-x) := by simp [G,norm_sub_rev]
@[simp] lemma G_zero (a) : G a 0 = 1 := by simp [G]
@[fun_prop] lemma G_cont : Continuous fun p : ℝ × Space => G p.1 p.2 := by unfold G; /-> ⊢ Continuous fun p => rexp (-p.1 * ‖p.2‖ ^ 2) -/ fun_prop
lemma G_int {a} (h : 0<a) : HV (G a) (π/a) := by
  have : ∫ x, G a x = π/a := by simpa [G] using GaussianFourier.integral_rexp_neg_mul_sq_norm (V:=Space) h
  exact ⟨.of_integral_ne_zero (by rw [this]; positivity),this⟩
lemma HI.shift {f : Space → ℝ} {a} (h : HV f a) (x) : HV (fun y => f (x-y)) a :=
  ⟨h.1.comp_sub_left x,by rw [integral_sub_left_eq_self,h.2]⟩
def g1 (a t x : ℝ) : ℂ := Complex.exp (Complex.I*t*x)*Complex.exp (-(1/(4*a))*x^2)
def mom (a t : ℝ) : ℕ → ℂ
 | 0 => 1
 | 1 => 2*a*Complex.I*t
 | n+2 => 2*a*((n+1)*mom a t n+Complex.I*t*mom a t (n+1))
lemma g1_i {a} (h : 0<a) (t) (n : ℕ) : Integrable fun x : ℝ => x^n*g1 a t x := by
  refine (integrable_rpow_mul_exp_neg_mul_sq (b:=1/(4*a)) (s:=n) (by positivity) (by linarith [n.cast_nonneg (α:=ℝ)])).mono (by unfold g1; fun_prop) (.of_forall fun x => ?_)
  --> x : ℝ  ⊢ ‖↑x ^ n * g1 a t x‖ ≤ ‖x ^ ↑n * rexp (-(1 / (4 * a)) * x ^ 2)‖
  simp [g1,Complex.norm_exp,sq]
lemma g1_m {a} (h : 0<a) (t) (n : ℕ) : ∫ x : ℝ, x^n*g1 a t x = mom a t n*(√(4*π*a)*exp (-a*t^2):ℝ) := by
  have a0 : (a:ℂ) ≠ 0 := by exact_mod_cast h.ne'
  have r (n : ℕ) : ∫ x : ℝ, x^(n+1)*g1 a t x = 2*a*(n*(∫ x : ℝ, x^(n-1)*g1 a t x)+Complex.I*t*∫ x : ℝ, x^n*g1 a t x) := by
    have i := (((g1_i h t (n-1)).const_mul n).fun_add ((g1_i h t n).const_mul (Complex.I*t))).const_mul (2*a)
    --> i : Integrable (fun x => 2 * ↑a * (↑n * (↑x ^ (n - 1) * g1 a t x) + Complex.I * ↑t * (↑x ^ n * g1 a t x))) volume
    have := integral_eq_zero_of_hasDerivAt_of_integrable (fun x => ?_) (i.sub' (g1_i h t (n+1))) ((g1_i h t n).const_mul (2*a))
    --> this : ∫ (x : ℝ), 2 * ↑a * (↑n * (↑x ^ (n - 1) * g1 a t x) + Complex.I * ↑t * (↑x ^ n * g1 a t x)) - ↑x ^ (n + 1) * g1 a t x = 0
    · rw [integral_sub i (g1_i h t _),integral_const_mul,integral_add ((g1_i h t _).const_mul _) ((g1_i h t _).const_mul _),integral_const_mul,integral_const_mul] at this
      --> this : 2 * ↑a * ((↑n * ∫ (a_1 : ℝ), ↑a_1 ^ (n - 1) * g1 a t a_1) + Complex.I * ↑t * ∫ (a_1 : ℝ), ↑a_1 ^ n * g1 a t a_1) - ∫ (a_1 : ℝ), ↑a_1 ^ (n + 1) * g1 a t a_1 = 0
      linear_combination -this
    --> x : ℝ
    --> ⊢ HasDerivAt (fun x => 2 * ↑a * (↑x ^ n * g1 a t x)) (2 * ↑a * (↑n * (↑x ^ (n - 1) * g1 a t x) + Complex.I * ↑t * (↑x ^ n * g1 a t x)) - ↑x ^ (n + 1) * g1 a t x) x
    refine (((hasDerivAt_pow n (x:ℂ)).fun_mul (((hasDerivAt_id' (x:ℂ)).const_mul (Complex.I*t)).cexp.fun_mul ((hasDerivAt_pow 2 (x:ℂ)).const_mul (-(1/(4*(a:ℂ))))).cexp)).const_mul (2*(a:ℂ))).comp_ofReal.congr_deriv ?_
    --> ⊢ 2 * ↑a * (↑n * ↑x ^ (n - 1) * (Complex.exp (Complex.I * ↑t * ↑x) * Complex.exp (-(1 / (4 * ↑a)) * ↑x ^ 2)) + ↑x ^ n * (Complex.exp (Complex.I * ↑t * ↑x) * (Complex.I * ↑t * 1) * Complex.exp (-(1 / (4 * ↑a)) * ↑x ^ 2) + Complex.exp (Complex.I * ↑t * ↑x) * (Complex.exp (-(1 / (4 * ↑a)) * ↑x ^ 2) * (-(1 / (4 * ↑a)) * (↑2 * ↑x ^ (2 - 1)))))) = … - ↑x ^ (n + 1) * g1 a t x
    simp only [g1]; field_simp; /-> ⊢ 2 * (↑a * ↑n * ↑x ^ (n - 1) * 4 + ↑x ^ n * (↑a * Complex.I * ↑t * 4 + -(↑2 * ↑x ^ (2 - 1)))) = 4 * (2 * ↑a * (↑n * ↑x ^ (n - 1) + Complex.I * ↑t * ↑x ^ n) - ↑x ^ (n + 1)) -/ ring
  have z : ∫ x : ℝ, g1 a t x = (√(4*π*a)*exp (-a*t^2):ℝ) := by
    unfold g1
    --> ⊢ ∫ (x : ℝ), Complex.exp (Complex.I * ↑t * ↑x) * Complex.exp (-(1 / (4 * ↑a)) * ↑x ^ 2) = ↑(√(4 * π * a) * rexp (-a * t ^ 2))
    rw [fourierIntegral_gaussian (by simpa using (by positivity : 0<a⁻¹)),sqrt_eq_rpow,Complex.ofReal_mul,Complex.ofReal_cpow (by positivity)]
    --> ⊢ (↑π / (1 / (4 * ↑a))) ^ (1 / 2) * Complex.exp (-↑t ^ 2 / (4 * (1 / (4 * ↑a)))) = ↑(4 * π * a) ^ ↑(1 / 2) * ↑(rexp (-a * t ^ 2))
    push_cast; /-> ⊢ … = (4 * ↑π * ↑a) ^ (1 / 2) * Complex.exp (-↑a * ↑t ^ 2) -/ congr 2 <;> field_simp
  induction n using Nat.twoStepInduction with
  --> ⊢ ∫ (x : ℝ), ↑x ^ 0 * g1 a t x = mom a t 0 * ↑(√(4 * π * a) * rexp (-a * t ^ 2))
  | zero => simpa [mom] using z
  --> ⊢ ∫ (x : ℝ), ↑x ^ 1 * g1 a t x = mom a t 1 * ↑(√(4 * π * a) * rexp (-a * t ^ 2))
  | one => rw [r 0]; simp [z,mom]; /-> ⊢ 2 * ↑a * (Complex.I * ↑t * (↑√(4 * π * a) * Complex.exp (-(↑a * ↑t ^ 2)))) = 2 * ↑a * Complex.I * ↑t * (↑√(4 * π * a) * Complex.exp (-(↑a * ↑t ^ 2))) -/ ring
  --> p : ∫ (x : ℝ), ↑x ^ n * g1 a t x = mom a t n * ↑(√(4 * π * a) * rexp (-a * t ^ 2))
  --> q : ∫ (x : ℝ), ↑x ^ (n + 1) * g1 a t x = mom a t (n + 1) * ↑(√(4 * π * a) * rexp (-a * t ^ 2))
  --> ⊢ ∫ (x : ℝ), ↑x ^ (n + 2) * g1 a t x = mom a t (n + 2) * ↑(√(4 * π * a) * rexp (-a * t ^ 2))
  | more n p q => rw [r,q,Nat.add_sub_cancel,p,mom]; push_cast; /-> ⊢ 2 * ↑a * ((↑n + 1) * (mom a t n * (↑√(4 * π * a) * Complex.exp (-↑a * ↑t ^ 2))) + Complex.I * ↑t * (mom a t (n + 1) * (↑√(4 * π * a) * Complex.exp (-↑a * ↑t ^ 2)))) = 2 * ↑a * ((↑n + 1) * mom a t n + Complex.I * ↑t * mom a t (n + 1)) * (↑√(4 * π * a) * Complex.exp (-↑a * ↑t ^ 2)) -/ ring
def Gh (a : ℝ) (k : Space) := G (1/(4*a)) k/(4*π*a)
lemma Gh_m {a} (h : 0<a) (r : Space) (m n : ℕ) : HV (fun k => Gh a k*(k 0^m*k 1^n*cos (dot k r))) ((mom a (r 0) m*mom a (r 1) n).re*G a r) := by
  have i := (g1_i h (r 0) m).mul_prod (g1_i h (r 1) n)
  --> i : Integrable (fun z => ↑z.1 ^ m * g1 a (r.ofLp 0) z.1 * (↑z.2 ^ n * g1 a (r.ofLp 1) z.2)) (volume.prod volume)
  have := ((HI.mk i.re (integral_re i)).mp ((volume_preserving_finTwoArrow ℝ).comp (PiLp.volume_preserving_ofLp (Fin 2)))).mul (1/(4*π*a))
  refine this.to (fun k => ?_) ?_
  --> k : WithLp 2 (Fin 2 → ℝ)
  --> ⊢ 1 / (4 * π * a) * RCLike.re (↑((⇑MeasurableEquiv.finTwoArrow ∘ WithLp.ofLp) k).1 ^ m * g1 a (r.ofLp 0) ((⇑MeasurableEquiv.finTwoArrow ∘ WithLp.ofLp) k).1 * (↑((⇑MeasurableEquiv.finTwoArrow ∘ WithLp.ofLp) k).2 ^ n * g1 a (r.ofLp 1) ((⇑MeasurableEquiv.finTwoArrow ∘ WithLp.ofLp) k).2)) = …
  · have : g1 a (r 0) (k 0)*g1 a (r 1) (k 1) = G (1/(4*a)) k*Complex.exp (dot k r*Complex.I) := by
      simp only [g1,G,nsq,dot]; push_cast; simp only [← Complex.exp_add]; congr 1; /-> ⊢ Complex.I * ↑(r.ofLp 0) * ↑(k.ofLp 0) + -(1 / (4 * ↑a)) * ↑(k.ofLp 0) ^ 2 + (Complex.I * ↑(r.ofLp 1) * ↑(k.ofLp 1) + -(1 / (4 * ↑a)) * ↑(k.ofLp 1) ^ 2) = -(1 / (4 * ↑a)) * (↑(k.ofLp 0) ^ 2 + ↑(k.ofLp 1) ^ 2) + (↑(k.ofLp 0) * ↑(r.ofLp 0) + ↑(k.ofLp 1) * ↑(r.ofLp 1)) * Complex.I -/ ring
    change _*(((k 0:ℂ)^m*g1 a (r 0) (k 0))*((k 1:ℂ)^n*g1 a (r 1) (k 1))).re = _
    --> ⊢ 1 / (4 * π * a) * (↑(k.ofLp 0) ^ m * g1 a (r.ofLp 0) (k.ofLp 0) * (↑(k.ofLp 1) ^ n * g1 a (r.ofLp 1) (k.ofLp 1))).re = …
    rw [mul_mul_mul_comm,this]; simp [← Complex.ofReal_pow,Gh]; /-> ⊢ a⁻¹ * (π⁻¹ * 4⁻¹) * (k.ofLp 0 ^ m * k.ofLp 1 ^ n * (G (a⁻¹ * 4⁻¹) k * cos (dot k r))) = G (a⁻¹ * 4⁻¹) k / (4 * π * a) * … -/ ring
  --> ⊢ 1 / (4 * π * a) * RCLike.re (∫ (x : ℝ × ℝ), ↑x.1 ^ m * g1 a (r.ofLp 0) x.1 * (↑x.2 ^ n * g1 a (r.ofLp 1) x.2) ∂volume.prod volume) = … * G a r
  · rw [integral_prod_mul (fun x : ℝ => x^m*g1 a (r 0) x) (fun x : ℝ => x^n*g1 a (r 1) x),g1_m h,g1_m h,mul_mul_mul_comm,← Complex.ofReal_mul,RCLike.re_to_complex,Complex.re_mul_ofReal,mul_mul_mul_comm,mul_self_sqrt (by positivity),← exp_add,← mul_add,← nsq,← G]; /-> ⊢ 1 / (4 * π * a) * (… * (4 * π * a * G a r)) = (mom a (r.ofLp 0) m * mom a (r.ofLp 1) n).re * G a r -/ field_simp
@[simp] lemma dot_zero (k) : dot k 0 = 0 := by simp [dot]
lemma Gh_c {a} (h : 0<a) (r) : HV (fun k => Gh a k*cos (dot k r)) (G a r) := by simpa [mom] using Gh_m h r 0 0
lemma Gh_q {a} (h : 0<a) (r v) : HV (fun k => Gh a k*(dot k v^2*cos (dot k r))) ((2*a*‖v‖^2-4*a^2*dot r v^2)*G a r) :=
  ((((Gh_m h r 2 0).mul (v 0^2)).add ((Gh_m h r 0 2).mul (v 1^2))).add ((Gh_m h r 1 1).mul (2*v 0*v 1))).to (fun k => by simp only [dot]; ring) (by simp [mom,nsq,dot]; /-> ⊢ v.ofLp 0 ^ 2 * (2 * a * (1 + -(r.ofLp 0 * (2 * a * r.ofLp 0))) * G a r) + v.ofLp 1 ^ 2 * (2 * a * (1 + -(r.ofLp 1 * (2 * a * r.ofLp 1))) * G a r) + -(2 * v.ofLp 0 * v.ofLp 1 * (2 * a * r.ofLp 0 * (2 * a * r.ofLp 1) * G a r)) = (2 * a * (v.ofLp 0 ^ 2 + v.ofLp 1 ^ 2) - 4 * a ^ 2 * (r.ofLp 0 * v.ofLp 0 + r.ofLp 1 * v.ofLp 1) ^ 2) * G a r -/ ring)
lemma Gh_l {a} (h : 0<a) (r) : HV (fun k => Gh a k*(‖k‖^2*cos (dot k r))) ((4*a-4*a^2*‖r‖^2)*G a r) :=
  ((Gh_m h r 2 0).add (Gh_m h r 0 2)).to (fun k => by rw [nsq]; ring) (by simp [mom,nsq]; /-> ⊢ 2 * a * (1 + -(r.ofLp 0 * (2 * a * r.ofLp 0))) * G a r + 2 * a * (1 + -(r.ofLp 1 * (2 * a * r.ofLp 1))) * G a r = (4 * a - 4 * a ^ 2 * (r.ofLp 0 ^ 2 + r.ofLp 1 ^ 2)) * G a r -/ ring)
lemma Gh_4 {a} (h : 0<a) (x y z : ℝ) : HV (fun k => Gh a k*(‖k‖^2*(k 0^2*x+k 1^2*y+k 0*k 1*z))) (16*(x+y)*a^2) :=
  (((((Gh_m h 0 4 0).add (Gh_m h 0 2 2)).mul x).add (((Gh_m h 0 0 4).add (Gh_m h 0 2 2)).mul y)).add (((Gh_m h 0 3 1).add (Gh_m h 0 1 3)).mul z)).to (fun k => by simp [nsq]; ring) (by simp [mom]; /-> ⊢ x * (2 * a * ((2 + 1) * (2 * a)) + 2 * a * (2 * a)) + y * (2 * a * ((2 + 1) * (2 * a)) + 2 * a * (2 * a)) = 16 * (x + y) * a ^ 2 -/ ring)
lemma Gh_6 {a} (h : 0<a) : HV (fun k => Gh a k*(‖k‖^2)^3) (384*a^3) :=
  (((Gh_m h 0 6 0).add (Gh_m h 0 0 6)).add (((Gh_m h 0 4 2).add (Gh_m h 0 2 4)).mul 3)).to (fun k => by simp [nsq]; ring) (by simp [mom]; /-> ⊢ 2 * a * ((4 + 1) * (2 * a * ((2 + 1) * (2 * a)))) + 2 * a * ((4 + 1) * (2 * a * ((2 + 1) * (2 * a)))) + 3 * (2 * a * ((2 + 1) * (2 * a)) * (2 * a) + 2 * a * (2 * a * ((2 + 1) * (2 * a)))) = 384 * a ^ 3 -/ ring)
section
variable {T : Type} [MeasurableSpace T] (μ : Measure T) [SFinite μ] (y : T → Space) (q : T → ℝ)
def zc (k : Space) := ∫ t, cos (dot k (y t))*q t ∂μ
def zs (k : Space) := ∫ t, sin (dot k (y t))*q t ∂μ
variable {μ y q} (hy : Measurable y) (hq : Integrable q μ)
include hq hy
lemma z_bd (k) : |zc μ y q k| ≤ ∫ t, |q t| ∂μ ∧ |zs μ y q k| ≤ ∫ t, |q t| ∂μ := by
  constructor <;> refine norm_integral_le_of_norm_le (G:=ℝ) hq.abs (.of_forall fun t => ?_) <;> simp only [norm_mul,norm_eq_abs] <;> apply mul_le_of_le_one_left (abs_nonneg _)
  --> t : T  ⊢ |cos (dot k (y t))| ≤ 1
  exacts [abs_cos_le_one _,abs_sin_le_one _]
lemma z_hi (k) : HI μ (fun t => cos (dot k (y t))*q t) (zc μ y q k) ∧ HI μ (fun t => sin (dot k (y t))*q t) (zs μ y q k) :=
  ⟨hi (hq.bdd_mul (Measurable.aestronglyMeasurable (by fun_prop)) (.of_forall fun _ => abs_cos_le_one _)),hi (hq.bdd_mul (Measurable.aestronglyMeasurable (by fun_prop)) (.of_forall fun _ => abs_sin_le_one _))⟩
lemma z_cont : Continuous (zc μ y q) ∧ Continuous (zs μ y q) := by
  constructor
  --> ⊢ Continuous (zc μ y q)
  · refine continuous_of_dominated (fun k => (z_hi hy hq k).1.1.1) (fun k => .of_forall fun t => ?_) hq.abs (.of_forall fun t => by fun_prop)
    --> k : Space;  t : T  ⊢ ‖cos (dot k (y t)) * q t‖ ≤ |q t|
    simpa using mul_le_of_le_one_left (abs_nonneg _) (abs_cos_le_one _)
  --> ⊢ Continuous (zs μ y q)
  · refine continuous_of_dominated (fun k => (z_hi hy hq k).2.1.1) (fun k => .of_forall fun t => ?_) hq.abs (.of_forall fun t => by fun_prop)
    --> k : Space;  t : T  ⊢ ‖sin (dot k (y t)) * q t‖ ≤ |q t|
    simpa using mul_le_of_le_one_left (abs_nonneg _) (abs_sin_le_one _)
lemma posd {N} {p P : Space → ℝ} (h : ∀ r, HV (fun k => p k*cos (dot k r)) (P r)) (x : Cf N) :
    HV (fun k => p k*((∑ i, cos (dot k (x i))-zc μ y q k)^2+(∑ i, sin (dot k (x i))-zs μ y q k)^2))
      (∑ i, ∑ j, P (x i-x j)-2*∑ i, (∫ t, P (x i-y t)*q t ∂μ)+∫ s, (∫ t, P (y s-y t)*q t ∂μ)*q s ∂μ) ∧ Integrable (fun s => (∫ t, P (y s-y t)*q t ∂μ)*q s) μ := by
  have ip : Integrable p := by simpa using (h 0).1
  obtain ⟨c1,c2⟩ := z_cont hy hq
  --> c1 : Continuous (zc μ y q);  c2 : Continuous (zs μ y q)
  have l (k a b) := ((z_hi hy hq k).1.mul a).add ((z_hi hy hq k).2.mul b)
  --> l : ∀ (k : Space) (a b : ℝ), HI μ (fun x => a * (cos (dot k (y x)) * q x) + b * (sin (dot k (y x)) * q x)) (a * zc μ y q k + b * zs μ y q k)
  have a (r) : HV (fun k => p k*(cos (dot k r)*zc μ y q k+sin (dot k r)*zs μ y q k)) (∫ t, P (r-y t)*q t ∂μ) := by
    refine (fub1 ip hq (F:=fun k t => cos (dot k (r-y t))) (by fun_prop) 1 (fun _ _ => abs_cos_le_one _) (fun t => (h _).2)).1.to (fun k => ?_) rfl
    --> k : Space  ⊢ p k * ∫ (y_1 : T), cos (dot k (r - y y_1)) * q y_1 ∂μ = …
    congr 1; /-> ⊢ ∫ (y_1 : T), cos (dot k (r - y y_1)) * q y_1 ∂μ = cos (dot k r) * zc μ y q k + sin (dot k r) * zs μ y q k -/ exact ((l k _ _).to (fun t => by rw [dot_sub,cos_sub]; ring) rfl).2
  have b := fub1 ip hq (by fun_prop) (1*(∫ t, |q t| ∂μ)+1*∫ t, |q t| ∂μ) (fun k t => by
    --> k : Space;  t : T
    --> ⊢ |cos (dot k (y t)) * zc μ y q k + sin (dot k (y t)) * zs μ y q k| ≤ 1 * ∫ (t : T), |q t| ∂μ + 1 * ∫ (t : T), |q t| ∂μ
    grw [abs_add_le,abs_mul,abs_mul,abs_cos_le_one,abs_sin_le_one,(z_bd hy hq k).1,(z_bd hy hq k).2]) (fun t => (a (y t)).2)
  --> b : HI volume (fun x => p x * ∫ (y_1 : T), (cos (dot x (y y_1)) * zc μ y q x + sin (dot x (y y_1)) * zs μ y q x) * q y_1 ∂μ) (∫ (y_1 : T), (∫ (t : T), P (y y_1 - y t) * q t ∂μ) * q y_1 ∂μ) ∧ Integrable (fun y_1 => (∫ (t : T), P (y y_1 - y t) * q t ∂μ) * q y_1) μ
  refine ⟨(((HI.all fun i => HI.all fun j => h (x i-x j)).sub ((HI.all fun i => a (x i)).mul 2)).add b.1).to (fun k => ?_) rfl,b.2⟩
  --> k : Space
  --> ⊢ ∑ i, ∑ i_1, p k * cos (dot k (x i - x i_1)) - 2 * ∑ i, p k * (cos (dot k (x i)) * zc μ y q k + sin (dot k (x i)) * zs μ y q k) + p k * ∫ (y_1 : T), (cos (dot k (y y_1)) * zc μ y q k + sin (dot k (y y_1)) * zs μ y q k) * q y_1 ∂μ = …
  rw [((l k (zc μ y q k) (zs μ y q k)).to (fun t => by ring) rfl).2]
  --> ⊢ … + p k * (zc μ y q k * zc μ y q k + zs μ y q k * zs μ y q k) = …
  simp only [dot_sub,cos_sub,← mul_sum,← sum_mul,sum_add_distrib]; /-> ⊢ p k * ((∑ i, cos (dot k (x i))) * ∑ i, cos (dot k (x i)) + (∑ i, sin (dot k (x i))) * ∑ i, sin (dot k (x i))) - 2 * (p k * ((∑ i, cos (dot k (x i))) * zc μ y q k + (∑ i, sin (dot k (x i))) * zs μ y q k)) + … = … -/ ring
end
lemma polar {f : ℝ → ℝ} {a} (h : HI (volume.restrict (.Ioi 0)) f a) (a0 : a ≠ 0) : HV (fun k : Space => f (‖k‖^2)) (π*a) := by
  have : ∫ k : Space, f (‖k‖^2) = π*a := by
    rw [integral_fun_norm_addHaar volume (fun r => f (r^2)),← h.2,← integral_comp_rpow_Ioi_of_pos (g:=f) two_pos]
    --> ⊢ Module.finrank ℝ Space • volume.real (Metric.ball 0 1) • ∫ (y : ℝ) in Set.Ioi 0, y ^ (Module.finrank ℝ Space - 1) • f (y ^ 2) = π * ∫ (x : ℝ) in Set.Ioi 0, (2 * x ^ (2 - 1)) • f (x ^ 2)
    norm_num [Measure.real,mul_assoc,integral_const_mul,pi_pos.le]; /-> ⊢ 2 * (π * ∫ (y : ℝ) in Set.Ioi 0, y * f (y ^ 2)) = π * (2 * ∫ (a : ℝ) in Set.Ioi 0, a * f (a ^ 2)) -/ ring
  exact ⟨.of_integral_ne_zero (by rw [this]; positivity),this⟩
def n0 : ℝ := 1/(76.18*38.09*√3)
lemma n0_pos : 0<n0 := by unfold n0; /-> ⊢ 0 < 1 / (76.18 * 38.09 * √3) -/ positivity
end
end
section
open MeasureTheory Real Finset Topology
noncomputable section
variable {N : ℕ}
lemma Sz.hv {f : Rg (Cf N)} (h : Sz f) : HV f (II f) := ⟨h.int,h.eq.symm⟩
structure Slow (δ : ℝ) (b : Rg Space) : Prop where
  cs : HasCompactSupport b
  p : ∀ x, 0 ≤ b x
  l : ∀ x, b x ≤ 1
  d : ∀ k x, |dd k b x| ≤ δ*‖k‖
  d2 : ∀ k x, |dd k (dd k b) x| ≤ δ*‖k‖^2
def Adm (δ : ℝ) (N : ℕ) (b : Rg Space) := Slow δ b ∧ n0*(∫ x, b x) ≤ (1+δ)*N ∧ ∃ g, Slow δ g ∧ b=g*g
def WW (N : ℕ) (v : Rg Space) (u : ℝ) (b : Rg Space) : Rg (Cf N) := ∑ i, ∑ j, pb v (pr i-pr j)-(2*u)•∑ i, pb b (pr i)
lemma WW_a (v u b x) : WW N v u b x = ∑ i, ∑ j, v (x i-x j)-2*u*∑ i, b (x i) := by simp [WW]
def Bnd (v : Rg Space) (u e : ℝ) := ∀ ε>0, ∀ᶠ δ in 𝓝[>] 0, ∀ N>0, ∀ b, Adm δ N b → LB (WW N v u b) ((e-u-ε)*N)
lemma small {f : ℝ → ℝ} (c : Continuous f) {e} (h : f 0<e) : ∀ᶠ δ in 𝓝[>] 0, 0<δ ∧ f δ<e :=
  eventually_mem_nhdsWithin.and (nhdsWithin_le_nhds ((c.tendsto 0).eventually (gt_mem_nhds h)))
def hh (v : Rg Space) (k r : Space) := (1-cos (dot k r))*dd k (dd k v) r
lemma dd_dec (k : Space) (f) : dd k f = k 0 • dd (e2 0) f+k 1 • dd (e2 1) f := by
  rw [← dd_smul,← dd_smul,← dd_add,← k_dec]
lemma hh_c (v) : Continuous fun p : Space × Space => hh v p.1 p.2 := by
  have this (k r) : hh v k r = (1-cos (dot k r))*∑ i, ∑ j, k i*k j*dd (e2 i) (dd (e2 j) v) r := by rw [hh]; congr 1; simp [dd_dec k]; ring
  simp only [this,map_smul,Rg.add_a,Rg.smul_a]; /-> ⊢ Continuous fun p => (1 - cos (dot p.1 p.2)) * ∑ x, ∑ x_1, p.1.ofLp x * p.1.ofLp x_1 * ((dd (e2 x)) ((dd (e2 x_1)) v)) p.2 -/ fun_prop
attribute [fun_prop] hh_c
lemma hh_b (v) : ∃ g : Rg Space, ∀ k r, |hh v k r| ≤ ‖k‖^2*g r := by
  let h (i j) := dd (e2 i) (dd (e2 j) v)
  refine ⟨(2:ℝ)•∑ i, ∑ j, (1+h i j^2),fun k r => ?_⟩
  --> k r : Space  ⊢ |hh v k r| ≤ ‖k‖ ^ 2 * (2 • ∑ i, ∑ j, (1 + h i j ^ 2)) r
  have a : |1-cos (dot k r)| ≤ 2 := by grw [abs_sub,abs_cos_le_one]; /-> ⊢ |1| + 1 ≤ 2 -/ norm_num
  have b : dd k (dd k v) r = ∑ i, ∑ j, k i*k j*h i j r := by simp [dd_dec k,h]; ring
  rw [hh,abs_mul,b,Rg.smul_a,mul_left_comm]; gcongr
  --> ⊢ |∑ i, ∑ j, k.ofLp i * k.ofLp j * (h i j) r| ≤ ‖k‖ ^ 2 * (∑ i, ∑ j, (1 + h i j ^ 2)) r
  simp only [Rg.sum_a,mul_sum]
  --> ⊢ |∑ x, ∑ x_1, k.ofLp x * k.ofLp x_1 * (h x x_1) r| ≤ ∑ x, ∑ i, ‖k‖ ^ 2 * (1 + h x i ^ 2) r
  grw [abs_sum_le_sum_abs]; gcongr with i
  --> i : Fin 2;  a✝ : i ∈ univ
  --> ⊢ |∑ x, k.ofLp i * k.ofLp x * (h i x) r| ≤ ∑ i_1, ‖k‖ ^ 2 * (1 + h i i_1 ^ 2) r
  grw [abs_sum_le_sum_abs]; gcongr with j
  --> j : Fin 2;  a✝ : j ∈ univ  ⊢ |k.ofLp i * k.ofLp j * (h i j) r| ≤ ‖k‖ ^ 2 * (1 + h i j ^ 2) r
  rw [abs_mul,abs_mul,sq ‖k‖]; gcongr
  --> ⊢ |k.ofLp i| ≤ ‖k‖
  iterate 2 exact PiLp.norm_apply_le k _
  --> ⊢ |(h i j) r| ≤ (1 + h i j ^ 2) r
  simp; rw [abs_le]; /-> ⊢ -(1 + (h i j) r ^ 2) ≤ (h i j) r ∧ (h i j) r ≤ 1 + (h i j) r ^ 2 -/ constructor <;> nlinarith
lemma hh_i {a : Space → ℝ} (h : Integrable a) (i : Integrable fun k => a k*‖k‖^2) (v r) : Integrable fun k => a k*hh v k r := by
  obtain ⟨g,b⟩ := hh_b v
  --> g : Rg Space;  b : ∀ (k r : Space), |hh v k r| ≤ ‖k‖ ^ 2 * g r
  refine (i.mul_const (g r)).mono (h.1.mul (Continuous.aestronglyMeasurable (by fun_prop))) (.of_forall fun k => ?_)
  --> k : Space  ⊢ ‖a k * hh v k r‖ ≤ ‖a k * ‖k‖ ^ 2 * g r‖
  rw [mul_assoc,norm_mul,norm_mul (a k)]; gcongr; /-> ⊢ ‖hh v k r‖ ≤ ‖‖k‖ ^ 2 * g r‖ -/ exact (b k r).trans (le_abs_self _)
lemma Hs_W (k v u b x) : Hs k (WW N v u b) x = 2*∑ i, ∑ j, hh v k (x i-x j)-2*u*∑ i, dd k (dd k b) (x i) := by
  let L : Rg (Cf N) →ₗ[ℝ] ℝ := ⟨⟨fun f => Hs k f x,by simp [Hs,mul_add,sum_add_distrib]⟩,by simp [Hs,mul_sum,mul_left_comm]⟩
  have d (p q : Fin N) (f) : dd ((Pi.single p k : Cf N) q) f = (if q=p then 1 else 0:ℝ)•dd k f := by split_ifs with h <;> simp [h]
  have a (i) : L (pb b (pr i)) = dd k (dd k b) (x i) := by
    change Hs _ _ _ = _
    --> ⊢ Hs k (pb b (pr i)) x = ((dd k) ((dd k) b)) (x i)
    simp only [Hs,dp,dd_pb,pr_a,d,map_smul,pb_a,Rg.smul_a]; /-> ⊢ ∑ x_1, ∑ x_2, cos (dot k (x x_1 - x x_2)) * ((if i = x_1 then 1 else 0) * ((if i = x_2 then 1 else 0) * ((dd k) ((dd k) b)) (x i))) = ((dd k) ((dd k) b)) (x i) -/ simp
  have c (i j) : L (pb v (pr i-pr j)) = 2*hh v k (x i-x j) := by
    change Hs _ _ _ = _
    --> ⊢ Hs k (pb v (pr i - pr j)) x = 2 * hh v k (x i - x j)
    simp only [Hs,dp,dd_pb,ContinuousLinearMap.sub_apply,pr_a,dd_sub,d,map_sub,map_smul,pb_a,Rg.smul_a,Rg.sub_a,mul_sub,sum_sub_distrib]
    simp; simp only [hh,dot_sub,cos_sub]; ring
  change L _ = _
  --> ⊢ L (WW N v u b) = 2 * ∑ i, ∑ j, hh v k (x i - x j) - 2 * u * ∑ i, ((dd k) ((dd k) b)) (x i)
  simp only [WW,map_sub,map_sum,map_smul,a,c,← mul_sum,smul_eq_mul]
lemma Slow.conv {δ b} (s : Slow δ b) (d : 0≤δ) {P : Space → ℝ} {m C} (h : HV P m) (k : HV (fun r => |P r| *‖r‖) C) (x) :
    |(∫ t, P (x-t)*(n0*b t))-n0*b x*m| ≤ n0*δ*C := by
  have n := n0_pos
  --> n : 0 < n0
  have i := (hi (bdI (h.shift x).1 (g:=fun t => n0*b t) (by fun_prop) n0 (fun t => by rw [abs_le]; constructor <;> nlinarith [s.p t,s.l t]))).sub ((h.shift x).mul (n0*b x))
  --> i : HI volume (fun x_1 => P (x - x_1) * (n0 * b x_1) - n0 * b x * P (x - x_1)) (∫ (x_1 : Space), P (x - x_1) * (n0 * b x_1) ∂volume - n0 * b x * m)
  have j := (k.shift x).mul (n0*δ)
  --> j : HI volume (fun x_1 => n0 * δ * (|P (x - x_1)| * ‖x - x_1‖)) (n0 * δ * C)
  rw [← i.2,← j.2]
  --> ⊢ |∫ (x_1 : Space), P (x - x_1) * (n0 * b x_1) - n0 * b x * P (x - x_1) ∂volume| ≤ ∫ (x_1 : Space), n0 * δ * (|P (x - x_1)| * ‖x - x_1‖)
  refine norm_integral_le_of_norm_le (G:=ℝ) j.1 (.of_forall fun t => ?_)
  --> t : Space  ⊢ ‖P (x - t) * (n0 * b t) - n0 * b x * P (x - t)‖ ≤ n0 * δ * (|P (x - t)| * ‖x - t‖)
  have := convex_univ.norm_image_sub_le_of_norm_fderiv_le (f:=b) (x:=x) (y:=t) (fun x _ => b.diff x) (fun x _ => ContinuousLinearMap.opNorm_le_bound _ d (s.d · x)) trivial trivial
  --> this : ‖b t - b x‖ ≤ δ * ‖t - x‖
  rw [show P (x-t)*(n0*b t)-n0*b x*P (x-t) = n0*P (x-t)*(b t-b x) by ring,norm_mul]
  --> ⊢ ‖n0 * P (x - t)‖ * ‖b t - b x‖ ≤ n0 * δ * (|P (x - t)| * ‖x - t‖)
  grw [this]; simp [abs_of_pos n,norm_sub_rev t]; /-> ⊢ n0 * |P (x - t)| * (δ * ‖x - t‖) ≤ n0 * δ * (|P (x - t)| * ‖x - t‖) -/ linarith
structure Ctl (a γ : Space → ℝ) (P : Rg Space) (m1 m2 m3 m B : ℝ) : Prop where
  p : ∀ k, 0≤a k
  i : Integrable a
  h2 : HV (fun k => a k*‖k‖^2) (4*m1)
  h4 : ∀ x y z, HV (fun k => a k*(‖k‖^2*(k 0^2*x+k 1^2*y+k 0*k 1*z))) (16*(x+y)*m2)
  h6 : HV (fun k => a k*(‖k‖^2)^3) (384*m3)
  ft : ∀ r, HV (fun k => γ k*cos (dot k r)) (P r)
  iP : HV P m
  iP1 : Integrable fun r => |P r| *‖r‖
  m0 : 0≤ m
  cone : ∃ β O, HV β B ∧ ∀ k, ∃ ω, 0≤ω ∧ ω≤O ∧ β k ≤ a k*ω^2*‖k‖^2 ∧ 4*a k*ω^3 ≤ γ k
theorem step {a γ P m1 m2 m3 m B} (c : Ctl a γ P m1 m2 m3 m B) {v0 v u0 u e0 e} (h : Bnd v0 u0 e0) (bv : B1 v) (c0 : 0≤ m2)
    (hv : ∀ r, v0 r+2*(∫ k, a k*hh v k r)+2*P r ≤ (1+96*m2)*v r)
    (hu : (1+96*m2)*u = u0+2*n0*m) (he : (1+96*m2)*e ≤ e0+6*B-192*m3) : Bnd v u e := by
  intro ε ε0
  --> ε : ℝ;  ε0 : ε > 0
  --> ⊢ ∀ᶠ (δ : ℝ) in 𝓝[>] 0, ∀ N > 0, ∀ (b : Rg Space), Adm δ N b → LB (WW N v u b) ((e - u - ε) * ↑N)
  obtain ⟨C,hC⟩ : ∃ C, HV _ C := ⟨_,hi c.iP1⟩
  --> C : ℝ;  hC : HV (fun r => |P r| * ‖r‖) C
  have C0 := hC.pos fun _ => by positivity
  --> C0 : 0 ≤ C
  have n := n0_pos
  --> n : 0 < n0
  have m0 := c.m0
  --> m0 : 0 ≤ m
  obtain ⟨β,O,hβ,co⟩ := c.cone
  --> β : Space → ℝ;  O : ℝ;  hβ : HV β B
  --> co : ∀ (k : Space), ∃ ω, 0 ≤ ω ∧ ω ≤ O ∧ β k ≤ a k * ω ^ 2 * ‖k‖ ^ 2 ∧ 4 * a k * ω ^ 3 ≤ γ k
  let R := (∫ k, a k)+8*m1+32*m2
  have i5 : HV (fun k => a k*(1+‖k‖^2)^2) R := (((hi c.i).add (c.h2.mul 2)).add (c.h4 1 1 0)).to (fun k => by rw [nsq]; ring) (by ring)
  filter_upwards [h (ε/2) (by linarith),small (f:=fun δ => δ*(R/2+8*|u| *m1+2*n0*(m+(3+δ)*C))) (e:=ε/2) (by fun_prop) (by simpa)] with δ h ⟨d0,d1⟩ N N0 b hb
  --> δ : ℝ;  h : ∀ N > 0, ∀ (b : Rg Space), Adm δ N b → LB (WW N v0 u0 b) ((e0 - u0 - ε / 2) * ↑N)
  --> d0 : 0 < δ;  d1 : δ * (R / 2 + 8 * |u| * m1 + 2 * n0 * (m + (3 + δ) * C)) < ε / 2;  N : ℕ;  N0 : N > 0
  --> b : Rg Space;  hb : Adm δ N b
  specialize h N N0 b hb
  --> h : LB (WW N v0 u0 b) ((e0 - u0 - ε / 2) * ↑N)
  obtain ⟨s,ib,-⟩ := hb
  --> s : Slow δ b;  ib : n0 * ∫ (x : Space), b x ≤ (1 + δ) * ↑N
  have sb := Sz.of s.cs
  --> sb : Sz b
  have iq := sb.int.const_mul n0
  --> iq : Integrable (fun x => n0 * b x) volume
  have N1 : (0:ℝ)<N := by positivity
  by_contra no
  --> no : ¬LB (WW N v u b) ((e - u - ε) * ↑N)  ⊢ False
  let Z := ∫ t, |n0*b t|
  obtain ⟨f,g,nf,q,t⟩ := third (W:=WW N v u b) ((B1.sum fun i _ => B1.sum fun j _ => bv.pb _).sub ((B1.sum fun i _ => sb.b1.pb _).smul _)) (fun σ x => by
    --> σ : Equiv.Perm (Fin N);  x : Cf N  ⊢ (WW N v u b) (x ∘ ⇑σ) = (WW N v u b) x
    simp only [WW_a]; congr 1
    --> ⊢ ∑ i, ∑ j, v ((x ∘ ⇑σ) i - (x ∘ ⇑σ) j) = ∑ i, ∑ j, v (x i - x j)
    · exact Fintype.sum_equiv σ _ _ fun _ => Fintype.sum_equiv σ _ _ fun _ => rfl
    --> ⊢ 2 * u * ∑ i, b ((x ∘ ⇑σ) i) = 2 * u * ∑ i, b (x i)
    · congr 1; exact Fintype.sum_equiv σ _ _ fun _ => rfl) no Z O (δ*N) (by positivity)
  --> f : Rg (Cf N);  g : Good f;  nf : II (f * f) = 1;  q : QQ (WW N v u b) f f ≤ (e - u - ε) * ↑N
  --> t : ∀ (k : Space) (z z' ω : ℝ), |z| ≤ Z → |z'| ≤ Z → 0 ≤ ω → ω ≤ O → 0 ≤ ((12 * ‖k‖ ^ 2 * ∑ i, II ((dp i k) f * (dp i k) f) + ↑N * (‖k‖ ^ 2) ^ 3 + 2 * ∫ (x : Cf N), Hs k (WW N v u b) x * (f * f) x) - 12 * ω ^ 2 * ‖k‖ ^ 2 * ↑N + 16 * ω ^ 3 * ∫ (x : Cf N), SS k z z' x * (f * f) x) + δ * ↑N * (1 + ‖k‖ ^ 2) ^ 2
  have ff := g.1.l f
  --> ff : Sz (f * f)
  have zb := z_bd measurable_id iq
  --> zb : ∀ (k : Space), |zc volume id (fun x => n0 * b x) k| ≤ ∫ (t : Space), |n0 * b t| ∂volume ∧ |zs volume id (fun x => n0 * b x) k| ≤ ∫ (t : Space), |n0 * b t| ∂volume
  obtain ⟨z1,z2⟩ := z_cont measurable_id iq
  --> z1 : Continuous (zc volume id fun x => n0 * b x);  z2 : Continuous (zs volume id fun x => n0 * b x)
  have pd := posd (N:=N) measurable_id iq c.ft
  have iγ : Integrable γ := by simpa using (c.ft 0).1
  have i1 := fub1 iγ ff.int (by fun_prop) (((∑ i : Fin N, 1)+Z)^2+((∑ i : Fin N, 1)+Z)^2) (fun k x => by
    --> k : Space;  x : Cf N
    --> ⊢ |(∑ i, cos (dot k (x i)) - zc volume id (fun x => n0 * b x) k) ^ 2 + (∑ i, sin (dot k (x i)) - zs volume id (fun x => n0 * b x) k) ^ 2| ≤ (∑ i, 1 + Z) ^ 2 + (∑ i, 1 + Z) ^ 2
    grw [abs_add_le,abs_pow,abs_pow]; gcongr <;> grw [abs_sub,abs_sum_le_sum_abs] <;> gcongr
    --> i : Fin N;  a✝ : i ∈ univ  ⊢ |cos (dot k (x i))| ≤ 1
    exacts [abs_cos_le_one _,(zb k).1,abs_sin_le_one _,(zb k).2]) (fun x => (pd x).1.2)
  obtain ⟨w,hw⟩ := hh_b v
  --> w : Rg Space;  hw : ∀ (k r : Space), |hh v k r| ≤ ‖k‖ ^ 2 * w r
  have hw' (k) (x : Cf N) : |∑ i, ∑ j, hh v k (x i-x j)| ≤ ‖k‖^2*WW N w 0 b x := by
    simp [WW_a,mul_sum]; grw [abs_sum_le_sum_abs]; gcongr; grw [abs_sum_le_sum_abs]; gcongr; /-> i✝ : Fin N;  a✝¹ : i✝ ∈ univ;  i : Fin N;  a✝ : i ∈ univ  ⊢ |hh v k (x i✝ - x i)| ≤ ‖k‖ ^ 2 * w (x i✝ - x i) -/ apply hw
  have i2 := fub2 c.i ff.int (by fun_prop) c.h2.1 (ff.l (WW N w 0 b)).int hw' (fun x =>
    ((HI.all fun i => HI.all fun j => hi (hh_i c.i c.h2.1 v (x i-x j))).to (fun k => by simp [mul_sum]) rfl).2)
  --> i2 : HI volume (fun x => a x * ∫ (y : Cf N), (∑ i, ∑ j, hh v x (y i - y j)) * (f * f) y) (∫ (y : Cf N), (∑ i, ∑ i_1, ∫ (x : Space), a x * hh v x (y i - y i_1)) * (f * f) y) ∧ Integrable (fun y => (∑ i, ∑ i_1, ∫ (x : Space), a x * hh v x (y i - y i_1)) * (f * f) y) volume
  have i3 : HV (fun k => a k*(‖k‖^2*∑ i, II (dp i k f*dp i k f))) (16*m2*KK f f) := by
    rw [KK]; simp only [Fin.sum_univ_two,mul_sum]
    --> ⊢ HV (fun k => ∑ i, a k * (‖k‖ ^ 2 * II ((dp i k) f * (dp i k) f))) (∑ i, 16 * m2 * (II ((dp i (e2 0)) f * (dp i (e2 0)) f) + II ((dp i (e2 1)) f * (dp i (e2 1)) f)))
    exact HI.all fun i => (c.h4 (II (dp i (e2 0) f*dp i (e2 0) f)) (II (dp i (e2 1) f*dp i (e2 1) f)) (2*II (dp i (e2 0) f*dp i (e2 1) f))).to (fun k => by
      --> i : Fin N;  k : Space
      --> ⊢ a k * (‖k‖ ^ 2 * (k.ofLp 0 ^ 2 * … + k.ofLp 1 ^ 2 * … + k.ofLp 0 * k.ofLp 1 * (2 * II ((dp i (e2 0)) f * (dp i (e2 1)) f)))) = a k * (‖k‖ ^ 2 * II ((dp i k) f * (dp i k) f))
      rw [dp_dec i k]; simp only [mul_add,add_mul,smul_mul_assoc,mul_smul_comm,map_add,map_smul,smul_eq_mul]; ring_nf) (by ring)
  have A := (hβ.mul (12*N)).le ((((((i3.mul 12).add (c.h6.mul N)).add (i2.1.mul 4)).add (i1.1.mul 4)).add (i5.mul (δ*N))).add (c.h2.mul (4*|u| *δ*N))) (fun k => by
    --> k : Space  ⊢ (long)
    obtain ⟨ω,o,oo,b1,b2⟩ := co k
    --> ω : ℝ;  o : 0 ≤ ω;  oo : ω ≤ O;  b1 : β k ≤ a k * ω ^ 2 * ‖k‖ ^ 2;  b2 : 4 * a k * ω ^ 3 ≤ γ k
    --> ⊢ (long)
    have t := t k _ _ ω (zb k).1 (zb k).2 o oo
    --> t : 0 ≤ (… + 16 * ω ^ 3 * ∫ (x : Cf N), SS k (zc volume id (fun x => n0 * b x) k) (zs volume id (fun x => n0 * b x) k) x * (f * f) x) + δ * ↑N * (1 + ‖k‖ ^ 2) ^ 2
    --> ⊢ (long)
    obtain ⟨r,hr⟩ := Hs_R k (WW N v u b)
    --> r : Rg (Cf N);  hr : ∀ (x : Cf N), r x = Hs k (WW N v u b) x  ⊢ (long)
    have j : Integrable fun x : Cf N => (∑ i, ∑ j, hh v k (x i-x j))*(f*f) x := by
      obtain ⟨r,hr⟩ := Hs_R k (WW N v 0 b)
      --> hr✝ : ∀ (x : Cf N), r✝ x = Hs k (WW N v u b) x;  hr : ∀ (x : Cf N), r x = Hs k (WW N v 0 b) x
      simpa [hr,Hs_W,mul_assoc] using (ff.l r).int.const_mul 2⁻¹
    have l := (hi (ff.l r).int).le (((hi j).mul 2).add (ff.hv.mul (2*|u| *(N*(δ*‖k‖^2))))) (fun x => by
      --> x : Cf N
      --> ⊢ (r * (f * f)) x ≤ 2 * ((∑ i, ∑ j, hh v k (x i - x j)) * (f * f) x) + 2 * |u| * (↑N * (δ * ‖k‖ ^ 2)) * (f * f) x
      have : -(u*∑ i, dd k (dd k b) (x i)) ≤ |u| *(N*(δ*‖k‖^2)) := by
        grw [neg_le_abs,abs_mul,abs_sum_le_sum_abs]; gcongr
        --> ⊢ ∑ i, |((dd k) ((dd k) b)) (x i)| ≤ ↑N * (δ * ‖k‖ ^ 2)
        exact (sum_le_sum fun i _ => s.d2 k (x i)).trans (by simp)
      simp only [Rg.mul_a,hr,Hs_W]; /-> ⊢ (2 * ∑ i, ∑ j, hh v k (x i - x j) - 2 * u * ∑ i, ((dd k) ((dd k) b)) (x i)) * (f x * f x) ≤ 2 * ((∑ i, ∑ j, hh v k (x i - x j)) * (f x * f x)) + 2 * |u| * (↑N * (δ * ‖k‖ ^ 2)) * (f x * f x) -/ linear_combination 2*f x^2*this)
    --> l : ∫ (x : Cf N), (r * (f * f)) x ≤ (2 * ∫ (x : Cf N), (∑ i, ∑ j, hh v k (x i - x j)) * (f * f) x) + 2 * |u| * (↑N * (δ * ‖k‖ ^ 2)) * II (f * f)
    --> ⊢ (long)
    simp only [Rg.mul_a r,hr,nf] at l
    --> l : ∫ (x : Cf N), Hs k (WW N v u b) x * (f * f) x ≤ … + 2 * |u| * (↑N * (δ * ‖k‖ ^ 2)) * 1  ⊢ (long)
    have p (z z') : 0 ≤ ∫ x, SS k z z' x*(f*f) x := integral_nonneg fun x => mul_nonneg (by unfold SS; positivity) (mul_self_nonneg _)
    have b2 := mul_le_mul_of_nonneg_right b2 (p (zc volume id (fun t => n0*b t) k) (zs volume id (fun t => n0*b t) k))
    --> b2 : 4 * a k * ω ^ 3 * ∫ (x : Cf N), SS k (zc volume id (fun t => n0 * b t) k) (zs volume id (fun t => n0 * b t) k) x * (f * f) x ≤ γ k * ∫ (x : Cf N), SS k (zc volume id (fun t => n0 * b t) k) (zs volume id (fun t => n0 * b t) k) x * (f * f) x
    --> ⊢ (long)
    have := c.p k
    --> this : 0 ≤ a k  ⊢ (long)
    unfold SS at t b2
    --> t : 0 ≤ (… + 16 * ω ^ 3 * ∫ (x : Cf N), ((∑ i, cos (dot k (x i)) - zc volume id (fun x => n0 * b x) k) ^ 2 + (∑ i, sin (dot k (x i)) - zs volume id (fun x => n0 * b x) k) ^ 2) * (f * f) x) + δ * ↑N * (1 + ‖k‖ ^ 2) ^ 2
    --> b2 : 4 * a k * ω ^ 3 * ∫ (x : Cf N), ((∑ i, cos (dot k (x i)) - zc volume id (fun t => n0 * b t) k) ^ 2 + (∑ i, sin (dot k (x i)) - zs volume id (fun t => n0 * b t) k) ^ 2) * (f * f) x ≤ γ k * ∫ (x : Cf N), ((∑ i, cos (dot k (x i)) - zc volume id (fun t => n0 * b t) k) ^ 2 + (∑ i, sin (dot k (x i)) - zs volume id (fun t => n0 * b t) k) ^ 2) * (f * f) x
    --> ⊢ (long)
    linear_combination a k*t+2*a k*l+4*b2+12*N*b1)
  --> A : 12 * ↑N * B ≤ ((12 * (16 * m2 * KK f f) + ↑N * (384 * m3) + 4 * ∫ (y : Cf N), (∑ i, ∑ i_1, ∫ (x : Space), a x * hh v x (y i - y i_1)) * (f * f) y) + 4 * ∫ (y : Cf N), (∑ i, ∑ j, P (y i - y j) - 2 * ∑ i, ∫ (t : Space), P (y i - id t) * (n0 * b t) ∂volume + ∫ (s : Space), (∫ (t : Space), P (id s - id t) * (n0 * b t) ∂volume) * (n0 * b s) ∂volume) * (f * f) y) + δ * ↑N * R + 4 * |u| * δ * ↑N * (4 * m1)
  have cv := fun x => abs_le.1 (s.conv d0.le c.iP hC x)
  --> cv : ∀ (x : Space), -(n0 * δ * C) ≤ (∫ (t : Space), P (x - t) * (n0 * b t)) - n0 * b x * m ∧ (∫ (t : Space), P (x - t) * (n0 * b t)) - n0 * b x * m ≤ n0 * δ * C
  have bb := (hi (pd 0).2).le ((hi sb.int).mul ((n0*m+n0*δ*C)*n0)) (fun x => by
    --> x : Space
    --> ⊢ (∫ (t : Space), P (id x - id t) * (n0 * b t) ∂volume) * (n0 * b x) ≤ (n0 * m + n0 * δ * C) * n0 * b x
    have := s.p x
    --> this : 0 ≤ b x
    simp only [id]; /-> ⊢ (∫ (t : Space), P (x - t) * (n0 * b t) ∂volume) * (n0 * b x) ≤ (n0 * m + n0 * δ * C) * n0 * b x -/ linear_combination n0*b x*(cv x).2+n0*n0*b x*m*s.l x)
  --> bb : ∫ (x : Space), (∫ (t : Space), P (id x - id t) * (n0 * b t) ∂volume) * (n0 * b x) ∂volume ≤ (n0 * m + n0 * δ * C) * n0 * ∫ (x : Space), b x
  rw [mul_assoc] at bb; grw [ib] at bb
  --> bb : … ≤ (n0 * m + n0 * δ * C) * ((1 + δ) * ↑N)
  have B := (((ff.l (WW N v0 u0 b)).hv.add ((hi i2.2).mul 2)).add ((hi i1.2).mul 2)).le
    (((ff.l (WW N v u b)).hv.mul (1+96*m2)).add (ff.hv.mul (2*n0*N*(m+δ*(m+(3+δ)*C))))) (fun x => by
    --> x : Cf N
    --> ⊢ (WW N v0 u0 b * (f * f)) x + 2 * ((∑ i, ∑ i_1, ∫ (x_1 : Space), a x_1 * hh v x_1 (x i - x i_1)) * (f * f) x) + 2 * ((∑ i, ∑ j, P (x i - x j) - 2 * ∑ i, ∫ (t : Space), P (x i - id t) * (n0 * b t) ∂volume + ∫ (s : Space), (∫ (t : Space), P (id s - id t) * (n0 * b t) ∂volume) * (n0 * b s) ∂volume) * (f * f) x) ≤ (1 + 96 * m2) * (WW N v u b * (f * f)) x + 2 * n0 * ↑N * (m + δ * (m + (3 + δ) * C)) * (f * f) x
    have a := sum_le_sum (s:=univ) fun i _ => sum_le_sum (s:=univ) fun j _ => hv (x i-x j)
    --> c : Ctl a✝ γ P m1 m2 m3 m B
    --> hv : ∀ (r : Space), (v0 r + 2 * ∫ (k : Space), a✝ k * hh v k r) + 2 * P r ≤ (1 + 96 * m2) * v r
    --> co : ∀ (k : Space), ∃ ω, 0 ≤ ω ∧ ω ≤ O ∧ β k ≤ a✝ k * ω ^ 2 * ‖k‖ ^ 2 ∧ 4 * a✝ k * ω ^ 3 ≤ γ k
    --> i5 : HV (fun k => a✝ k * (1 + ‖k‖ ^ 2) ^ 2) R
    --> i2 : HI volume (fun x => a✝ x * …) (∫ (y : Cf N), (∑ i, ∑ i_1, ∫ (x : Space), a✝ x * hh v x (y i - y i_1)) * (f * f) y) ∧ Integrable (fun y => (∑ i, ∑ i_1, ∫ (x : Space), a✝ x * hh v x (y i - y i_1)) * (f * f) y) volume
    --> i3 : HV (fun k => a✝ k * (‖k‖ ^ 2 * ∑ i, II ((dp i k) f * (dp i k) f))) (16 * m2 * KK f f)
    --> A : 12 * ↑N * B ≤ ((… + 4 * ∫ (y : Cf N), (∑ i, ∑ i_1, ∫ (x : Space), a✝ x * hh v x (y i - y i_1)) * (f * f) y) + …) + δ * ↑N * R + 4 * |u| * δ * ↑N * (4 * m1)
    --> a : ∑ i, ∑ i_1, ((v0 (x i - x i_1) + 2 * ∫ (k : Space), a✝ k * hh v k (x i - x i_1)) + 2 * P (x i - x i_1)) ≤ ∑ i, ∑ i_1, (1 + 96 * m2) * v (x i - x i_1)
    --> ⊢ (WW N v0 u0 b * (f * f)) x + 2 * ((∑ i, ∑ i_1, ∫ (x_1 : Space), a✝ x_1 * hh v x_1 (x i - x i_1)) * (f * f) x) + … ≤ …
    have a' := sum_le_sum (s:=univ) fun i _ => (cv (x i)).1
    --> a' : ∑ i, -(n0 * δ * C) ≤ ∑ i, ((∫ (t : Space), P (x i - t) * (n0 * b t)) - n0 * b (x i) * m)
    simp only [sum_add_distrib,sum_sub_distrib,← mul_sum,← sum_mul] at a a'
    --> a : (∑ x_1, ∑ x_2, v0 (x x_1 - x x_2) + 2 * ∑ i, ∑ i_1, …) + 2 * ∑ i, ∑ i_1, P (x i - x i_1) ≤ (1 + 96 * m2) * ∑ i, ∑ i_1, v (x i - x i_1)
    --> a' : ∑ i, -(n0 * δ * C) ≤ (∑ x_1, ∫ (t : Space), P (x x_1 - t) * (n0 * b t)) - (n0 * ∑ i, b (x i)) * m
    simp only [sum_const,card_univ,Fintype.card_fin,nsmul_eq_mul] at a'
    --> a' : ↑N * -(n0 * δ * C) ≤ (∑ x_1, ∫ (t : Space), P (x x_1 - t) * (n0 * b t)) - (n0 * ∑ i, b (x i)) * m
    simp only [Rg.mul_a,WW_a,id] at bb ⊢
    --> bb : ∫ (x : Space), (∫ (t : Space), P (x - t) * (n0 * b t) ∂volume) * (n0 * b x) ∂volume ≤ …
    --> ⊢ (∑ i, ∑ j, v0 (x i - x j) - 2 * u0 * ∑ i, b (x i)) * (f x * f x) + 2 * (… * (f x * f x)) + 2 * ((∑ i, ∑ j, P (x i - x j) - 2 * ∑ x_1, ∫ (t : Space), P (x x_1 - t) * (n0 * b t) ∂volume + ∫ (s : Space), (∫ (t : Space), P (s - t) * (n0 * b t) ∂volume) * (n0 * b s) ∂volume) * (f x * f x)) ≤ (1 + 96 * m2) * ((∑ i, ∑ j, v (x i - x j) - 2 * u * ∑ i, b (x i)) * (f x * f x)) + … * (f x * f x)
    linear_combination f x^2*(a+4*a'+2*bb+2*(∑ i, b (x i))*hu))
  --> c : Ctl a γ P m1 m2 m3 m B✝;  he : (1 + 96 * m2) * e ≤ e0 + 6 * B✝ - 192 * m3;  hβ : HV β B✝
  --> A : 12 * ↑N * B✝ ≤ …
  rw [nf] at B
  have h := h f g nf
  --> h : (e0 - u0 - ε / 2) * ↑N ≤ QQ (WW N v0 u0 b) f f
  unfold QQ at h q
  --> q : KK f f + II (WW N v u b * (f * f)) ≤ (e - u - ε) * ↑N
  --> h : (e0 - u0 - ε / 2) * ↑N ≤ KK f f + II (WW N v0 u0 b * (f * f))
  have : 0 ≤ m2*ε*N := by positivity
  apply lt_irrefl (0:ℝ)
  --> ⊢ 0 < 0
  linear_combination A/2+B+h+(1+96*m2)*q+mul_le_mul_of_nonneg_left he N1.le-N*hu+mul_lt_mul_of_pos_left d1 N1+96*this
end
end
section
open MeasureTheory Real Finset Topology
noncomputable section
variable {N : ℕ}
open FourierTransform LineDeriv in
lemma berezin {h : Space → ℝ} (s : ContDiff ℝ (⊤:ℕ∞) h) (c : HasCompactSupport h) (μ : ℝ) {p : Space → ℝ} (ip : Integrable p) (hp : ∀ k, μ-4*π^2*‖k‖^2 ≤ p k) :
    ∫ y, (μ*h y^2-∑ m, fderiv ℝ h y (e2 m)^2) ≤ ∫ k, p k*(zc volume id h ((2*π)•k)^2+zs volume id h ((2*π)•k)^2) := by
  let f := (c.toSchwartzMap s).postcompCLM Complex.ofRealCLM
  have fa (y) : f y = h y := rfl
  have ih : Integrable h := (c.toSchwartzMap s).integrable
  have i (f : SchwartzMap Space ℂ) := hi ((f.memLp 2 volume).integrable_norm_pow (p:=2) (by simp))
  --> i : ∀ (f : SchwartzMap Space ℂ), HI volume (fun x => ‖f x‖ ^ 2) (∫ (x : Space), ‖f x‖ ^ 2)
  have d (v y : Space) : (∂_{v} f : SchwartzMap Space ℂ) y = (fderiv ℝ h y v:ℂ) := congr($((Complex.ofRealCLM.hasFDerivAt.comp y (s.differentiable (by simp) y).hasFDerivAt).fderiv) v)
  --> d : ∀ (v y : Space), (∂_{v} f) y = ↑((fderiv ℝ h y) v)
  have e (k) : zc volume id h ((2*π)•k)^2+zs volume id h ((2*π)•k)^2 = ‖𝓕 f k‖^2 := by
    obtain ⟨a,b⟩ := z_hi measurable_id ih ((2*π)•k)
    --> a : HI volume (fun t => cos (dot ((2 * π) • k) (id t)) * h t) (zc volume id h ((2 * π) • k))
    --> b : HI volume (fun t => sin (dot ((2 * π) • k) (id t)) * h t) (zs volume id h ((2 * π) • k))
    have : 𝓕 f k = zc volume id h ((2*π)•k)-zs volume id h ((2*π)•k)*Complex.I := by
      rw [SchwartzMap.fourier_coe,fourier_eq',zc,zs,← integral_complex_ofReal,← integral_complex_ofReal,← integral_mul_const,← integral_sub (by exact a.1.ofReal) (by exact b.1.ofReal.mul_const _)]
      --> ⊢ ∫ (v : Space), Complex.exp (↑(-2 * π * inner ℝ v k) * Complex.I) • f v = ∫ (a : Space), ↑(cos (dot ((2 * π) • k) (id a)) * h a) - ↑(sin (dot ((2 * π) • k) (id a)) * h a) * Complex.I
      congr 1; ext y
      --> y : Space
      --> ⊢ Complex.exp (↑(-2 * π * inner ℝ y k) * Complex.I) • f y = ↑(cos (dot ((2 * π) • k) (id y)) * h y) - ↑(sin (dot ((2 * π) • k) (id y)) * h y) * Complex.I
      rw [Complex.exp_mul_I]; simp [fa,dot_eq,inner_smul_left,real_inner_comm k]; /-> ⊢ (Complex.cos (2 * ↑π * ↑(inner ℝ k y)) + -(Complex.sin (2 * ↑π * ↑(inner ℝ k y)) * Complex.I)) * ↑(h y) = Complex.cos (2 * ↑π * ↑(inner ℝ k y)) * ↑(h y) - Complex.sin (2 * ↑π * ↑(inner ℝ k y)) * ↑(h y) * Complex.I -/ ring
    rw [this,Complex.sq_norm,Complex.normSq_apply]; /-> ⊢ … = (↑(zc volume id h ((2 * π) • k)) - ↑(zs volume id h ((2 * π) • k)) * Complex.I).re * (↑(zc volume id h ((2 * π) • k)) - ↑(zs volume id h ((2 * π) • k)) * Complex.I).re + (↑(zc volume id h ((2 * π) • k)) - ↑(zs volume id h ((2 * π) • k)) * Complex.I).im * (↑(zc volume id h ((2 * π) • k)) - ↑(zs volume id h ((2 * π) • k)) * Complex.I).im -/ simp [sq]
  have a := (((i f).mul μ).sub (HI.all fun m => i (∂_{e2 m} f))).2
  --> a : ∫ (x : Space), μ * ‖f x‖ ^ 2 - ∑ i, ‖(∂_{e2 i} f) x‖ ^ 2 = (μ * ∫ (x : Space), ‖f x‖ ^ 2) - ∑ i, ∫ (x : Space), ‖(∂_{e2 i} f) x‖ ^ 2
  rw [← SchwartzMap.integral_norm_sq_fourier f,← sum_congr rfl fun m _ => SchwartzMap.integral_norm_sq_fourier (∂_{e2 m} f)] at a
  --> a : … = (μ * ∫ (ξ : Space), ‖(𝓕 f) ξ‖ ^ 2) - ∑ m, ∫ (ξ : Space), ‖(𝓕 (∂_{e2 m} f)) ξ‖ ^ 2
  simp only [d,fa,Complex.norm_real,norm_eq_abs,sq_abs] at a
  --> a : ∫ (x : Space), μ * h x ^ 2 - ∑ x_1, (fderiv ℝ h x) (e2 x_1) ^ 2 = …
  rw [a]; simp only [e]
  --> ⊢ (μ * ∫ (ξ : Space), ‖(𝓕 f) ξ‖ ^ 2) - ∑ m, ∫ (ξ : Space), ‖(𝓕 (∂_{e2 m} f)) ξ‖ ^ 2 ≤ ∫ (k : Space), p k * ‖(𝓕 f) k‖ ^ 2
  have b := ((i (𝓕 f)).mul μ).sub (HI.all fun m => i (𝓕 (∂_{e2 m} f)))
  --> b : HI volume (fun x => μ * ‖(𝓕 f) x‖ ^ 2 - ∑ i, ‖(𝓕 (∂_{e2 i} f)) x‖ ^ 2) ((μ * ∫ (x : Space), ‖(𝓕 f) x‖ ^ 2) - ∑ i, ∫ (x : Space), ‖(𝓕 (∂_{e2 i} f)) x‖ ^ 2)
  refine b.le (hi (bdI ip (by fun_prop) ((SchwartzMap.seminorm ℝ 0 0 (𝓕 f))^2) fun k => ?_)) fun k => ?_
  --> k : Space  ⊢ |‖(𝓕 f) k‖ ^ 2| ≤ (SchwartzMap.seminorm ℝ 0 0) (𝓕 f) ^ 2
  · rw [abs_pow,abs_norm]; gcongr; /-> ⊢ ‖(𝓕 f) k‖ ≤ (SchwartzMap.seminorm ℝ 0 0) (𝓕 f) -/ exact SchwartzMap.norm_le_seminorm ..
  --> k : Space  ⊢ μ * ‖(𝓕 f) k‖ ^ 2 - ∑ i, ‖(𝓕 (∂_{e2 i} f)) k‖ ^ 2 ≤ p k * ‖(𝓕 f) k‖ ^ 2
  simp only [SchwartzMap.fourier_lineDerivOp_eq,SchwartzMap.smul_apply,SchwartzMap.smulLeftCLM_apply_apply (Function.hasTemperateGrowth_inner_left _)]
  --> ⊢ μ * ‖(𝓕 f) k‖ ^ 2 - ∑ x, ‖(2 * ↑π * Complex.I) • inner ℝ k (e2 x) • (𝓕 f) k‖ ^ 2 ≤ p k * ‖(𝓕 f) k‖ ^ 2
  grw [← hp]; simp [← dot_eq,mul_pow,nsq]; /-> ⊢ μ * ‖(𝓕 f) k‖ ^ 2 ≤ (μ - 4 * π ^ 2 * (k.ofLp 0 ^ 2 + k.ofLp 1 ^ 2)) * ‖(𝓕 f) k‖ ^ 2 + (2 ^ 2 * π ^ 2 * (k.ofLp 0 ^ 2 * ‖(𝓕 f) k‖ ^ 2) + 2 ^ 2 * π ^ 2 * (k.ofLp 1 ^ 2 * ‖(𝓕 f) k‖ ^ 2)) -/ linarith
lemma mp_sw (σ : Equiv.Perm (Fin N)) : MeasurePreserving (fun x : Cf N => x ∘ σ) :=
  volume_preserving_arrowCongr' σ.symm (.refl Space) (.id _)
lemma mp_ins (i : Fin (N+1)) : MeasurePreserving (fun p : Space × Cf N => (i.insertNth p.1 p.2 : Cf (N+1))) (volume.prod volume) volume :=
  (volume_preserving_piFinSuccAbove (fun _ => Space) i).symm
lemma HI.right {T U : Type} [MeasurableSpace T] [MeasurableSpace U] {μ : Measure T} {ν : Measure U} [SFinite μ] [SFinite ν] {f a} (h : HI (μ.prod ν) f a) :
    HI ν (fun y => ∫ x, f (x,y) ∂μ) a := ⟨h.1.integral_prod_right,by rw [← integral_prod_symm _ h.1,h.2]⟩
lemma HI.slice {f : Cf (N+1) → ℝ} {a} (h : HV f a) (i : Fin (N+1)) : HV (fun z : Cf N => ∫ y, f (i.insertNth y z)) a := (h.mp (mp_ins i)).right
def Sw (i : Fin N) (p : Space × Cf N) : Space × Cf N := (p.2 i,Function.update p.2 i p.1)
lemma mp_Sw (i : Fin N) : MeasurePreserving (Sw i) (volume.prod volume) (volume.prod volume) := by
  have := (volume_preserving_piFinSuccAbove (fun _ => Space) 0).comp ((mp_sw (Equiv.swap 0 i.succ)).comp (mp_ins 0))
  --> this : MeasurePreserving (⇑(MeasurableEquiv.piFinSuccAbove (fun x => Space) 0) ∘ (fun x => x ∘ ⇑(Equiv.swap 0 i.succ)) ∘ fun p => Fin.insertNth 0 p.1 p.2) (volume.prod volume) volume
  convert this using 1
  --> ⊢ Sw i = ⇑(MeasurableEquiv.piFinSuccAbove (fun x => Space) 0) ∘ (fun x => x ∘ ⇑(Equiv.swap 0 i.succ)) ∘ fun p => Fin.insertNth 0 p.1 p.2
  funext p; refine Prod.ext (by simp [Sw]) (funext fun j => ?_)
  --> p : Space × Cf N;  j : Fin N  ⊢ (Sw i p).2 j = ((… ∘ …) p).2 j
  by_cases h : j=i <;> simp [Sw,h,Fin.tail,Equiv.swap_apply_def]
  --> ⊢ volume.prod volume = volume
  all_goals rfl
lemma pauli {f : Rg (Cf (N+1))} (g : Good f) (nf : II (f*f)=1) {φ : Space → ℝ} (c : Continuous φ) {a} (h : HV (fun y => φ y^2) a) :
    ∃ t ≤ 2*a, HV (fun z : Cf N => ∑ i : Fin (N+1), (∫ y, φ y*f (i.insertNth y z))^2) t := by
  let F (p : Space × Cf (N+1)) := φ p.1*f p.2
  have ff := g.1.l f
  --> ff : Sz (f * f)
  have h0 : HI (volume.prod volume) (fun p => F p^2) a := (HI.mk (h.1.mul_prod ff.int) (integral_prod_mul (fun y => φ y^2) (f*f))).to (fun p => by simp [F]; ring) (by rw [h.2,← ff.eq,nf,mul_one])
  have l := (memLp_two_iff_integrable_sq (f:=F) (Continuous.aestronglyMeasurable (by fun_prop))).2 h0.1
  --> l : MemLp F 2 (volume.prod volume)
  have this (i) : ∃ t, HI (volume.prod volume) (fun p => F p*F (Sw i p)) t := ⟨_,hi (l.integrable_mul (l.comp_measurePreserving (mp_Sw i)))⟩
  choose t ht using this
  --> t : Fin (N + 1) → ℝ
  --> ht : ∀ (i : Fin (N + 1)), HI (volume.prod volume) (fun p => F p * F (Sw i p)) (t i)
  have k (S : Finset (Fin (N+1))) (hS : ∀ i∈S, ∀ j∈S, (i.val<(N+1)/2 ↔ j.val<(N+1)/2)) : ∑ i∈S, t i ≤ a := by
    have o (i) (hi : i∈S) (j) (hj : j∈S) : HI (volume.prod volume) (fun p => F (Sw i p)*F (Sw j p)) ((if i=j then a+t j else 0)-t j) := by
      split_ifs with e
      --> e : i = j  ⊢ HI (volume.prod volume) (fun p => F (Sw i p) * F (Sw j p)) (a + t j - t j)
      · exact (h0.mp (mp_Sw j)).to (by simp [e,sq]) (by ring)
      --> e : ¬i = j  ⊢ HI (volume.prod volume) (fun p => F (Sw i p) * F (Sw j p)) (0 - t j)
      refine (((ht j).mp (mp_Sw i)).mul (-1)).to (fun p => ?_) (by ring)
      --> p : Space × Cf (N + 1)  ⊢ -1 * (F (Sw i p) * F (Sw j (Sw i p))) = F (Sw i p) * F (Sw j p)
      have : (Sw j (Sw i p)).2 = (Sw j p).2 ∘ Equiv.swap i j := by
        funext k; simp only [Sw,Function.comp,Function.update_apply,Equiv.swap_apply_def]; /-> k : Fin (N + 1)  ⊢ (if k = j then p.2 i else if k = i then p.1 else p.2 k) = if (if k = i then j else if k = j then i else k) = j then p.1 else p.2 (if k = i then j else if k = j then i else k) -/ grind
      simp only [F,this,g.2 i j e (hS i hi j hj)]; /-> ⊢ -1 * (φ (Sw i p).1 * f (Sw i p).2 * (φ (Sw j (Sw i p)).1 * -f (Sw j p).2)) = φ (Sw i p).1 * f (Sw i p).2 * (φ (Sw j p).1 * f (Sw j p).2) -/ simp [Sw,Ne.symm e]
    have := ((h0.sub ((HI.sum S fun i _ => ht i).mul 2)).add (HI.sum S fun i hi => HI.sum S (o i hi))).pos fun p => by
      --> p : Space × Cf (N + 1)
      --> ⊢ 0 ≤ F p ^ 2 - 2 * ∑ i ∈ S, F p * F (Sw i p) + ∑ i ∈ S, ∑ i_1 ∈ S, F (Sw i p) * F (Sw i_1 p)
      simp only [← mul_sum,← sum_mul]; /-> ⊢ 0 ≤ F p ^ 2 - 2 * (F p * ∑ i ∈ S, F (Sw i p)) + (∑ i ∈ S, F (Sw i p)) * ∑ i ∈ S, F (Sw i p) -/ linarith [sq_nonneg (F p-∑ i∈S, F (Sw i p))]
    --> this : 0 ≤ a - 2 * ∑ i ∈ S, t i + ∑ i ∈ S, ∑ i_1 ∈ S, ((if i = i_1 then a + t i_1 else 0) - t i_1)
    simp [sum_add_distrib] at this
    --> this : 0 ≤ a - 2 * ∑ i ∈ S, t i + (↑(#S) * a + ∑ i ∈ S, t i - ↑(#S) * ∑ i ∈ S, t i)
    nlinarith [S.card.cast_nonneg (α:=ℝ)]
  refine ⟨∑ i, t i,?_,HI.all fun i => ((ht i).right.slice i).to (fun z => ?_) rfl⟩
  --> ⊢ ∑ i, t i ≤ 2 * a
  · rw [← sum_filter_add_sum_filter_not univ (fun i : Fin (N+1) => i.val<(N+1)/2),two_mul]
    --> ⊢ ∑ x with ↑x < (N + 1) / 2, t x + ∑ x with ¬↑x < (N + 1) / 2, t x ≤ a + a
    apply add_le_add <;> apply k <;> simp only [mem_filter] <;> tauto
  --> i : Fin (N + 1);  z : Cf N
  --> ⊢ ∫ (y : Space) (x : Space), F (x, i.insertNth y z) * F (Sw i (x, i.insertNth y z)) = …
  · simp only [F,Sw,Fin.update_insertNth,Fin.insertNth_apply_same,sq,← integral_const_mul,← integral_mul_const]
    --> ⊢ ∫ (y : Space) (x : Space), φ x * f (i.insertNth y z) * (φ y * f (i.insertNth x z)) = ∫ (a : Space) (a_1 : Space), φ a_1 * f (i.insertNth a_1 z) * (φ a * f (i.insertNth a z))
    congr 1; ext; congr 1; ext; /-> x✝¹ x✝ : Space  ⊢ φ x✝ * f (i.insertNth x✝¹ z) * (φ x✝¹ * f (i.insertNth x✝ z)) = φ x✝ * f (i.insertNth x✝ z) * (φ x✝¹ * f (i.insertNth x✝¹ z)) -/ ring
lemma HI.ioc (a b c d : ℝ) (h : a≤b) : HI (volume.restrict (.Ioc a b)) (fun s => c+d*s) (c*(b-a)+d*(b^2-a^2)/2) :=
  ⟨Continuous.integrableOn_Ioc (by fun_prop),by
    --> ⊢ ∫ (x : ℝ) in Set.Ioc a b, c + d * x = c * (b - a) + d * (b ^ 2 - a ^ 2) / 2
    rw [← intervalIntegral.integral_of_le h,intervalIntegral.integral_add (by simp) (Continuous.intervalIntegrable (by fun_prop) _ _),intervalIntegral.integral_const_mul]; simp; /-> ⊢ (b - a) * c + d * ((b ^ 2 - a ^ 2) / 2) = c * (b - a) + d * (b ^ 2 - a ^ 2) / 2 -/ ring⟩
lemma HI.ioi (a b c d : ℝ) (h : a≤b) (a0 : 0≤a) : HI (volume.restrict (.Ioi 0)) ((Set.Ioc a b).indicator fun s => c+d*s) (c*(b-a)+d*(b^2-a^2)/2) := by
  apply HI.ind measurableSet_Ioc
  --> ⊢ HI ((volume.restrict (Set.Ioi 0)).restrict (Set.Ioc a b)) (fun s => c + d * s) …
  rw [Measure.restrict_restrict_of_subset (Set.Ioc_subset_Ioi_self.trans (Set.Ioi_subset_Ioi a0))]; /-> ⊢ HI (volume.restrict (Set.Ioc a b)) (fun s => c + d * s) (c * (b - a) + d * (b ^ 2 - a ^ 2) / 2) -/ exact HI.ioc _ _ _ _ h
lemma liyau {δ g} (s : Slow δ g) (d : 0<δ) {f : Rg (Cf (N+1))} (G : Good f) (nf : II (f*f)=1) {μ} (m : 0<μ) :
    μ*II ((∑ i, pb (g*g) (pr i))*(f*f))-(1+δ)*KK f f-2*(δ+δ^2)*(N+1) ≤ μ^2/(4*π)*∫ y, (g*g) y := by
  let p (k : Space) := max (μ-4*π^2*‖k‖^2) 0
  have hp : HV p (μ^2/(8*π)) := by
    have h := HI.ioi 0 (μ/(4*π^2)) μ (-(4*π^2)) (by positivity) le_rfl
    --> h : HI (volume.restrict (Set.Ioi 0)) ((Set.Ioc 0 (μ / (4 * π ^ 2))).indicator fun s => μ + -(4 * π ^ 2) * s) (μ * (μ / (4 * π ^ 2) - 0) + -(4 * π ^ 2) * ((μ / (4 * π ^ 2)) ^ 2 - 0 ^ 2) / 2)
    have e : (Set.Ioc 0 (μ/(4*π^2))).indicator (fun s => μ+ -(4*π^2)*s) =ᵐ[volume.restrict (.Ioi 0)] fun s => max (μ-4*π^2*s) 0 := ae_restrict_of_forall_mem measurableSet_Ioi fun s (h : 0< s) => by
      --> s : ℝ;  h : 0 < s
      --> ⊢ (Set.Ioc 0 (μ / (4 * π ^ 2))).indicator (fun s => μ + -(4 * π ^ 2) * s) s = (fun s => max (μ - 4 * π ^ 2 * s) 0) s
      simp only [Set.indicator,Set.mem_Ioc,h,true_and,le_div_iff₀ (show 0<4*π^2 by positivity),max_def]; /-> ⊢ (if s * (4 * π ^ 2) ≤ μ then μ + -(4 * π ^ 2) * s else 0) = if μ - 4 * π ^ 2 * s ≤ 0 then 0 else μ - 4 * π ^ 2 * s -/ split_ifs <;> linarith
    exact (polar (a:=μ^2/(8*π^2)) ⟨h.1.congr e,by rw [← integral_congr_ae e,h.2]; field_simp; ring⟩ (by positivity)).to (fun _ => rfl) (by field_simp)
  let h (i : Fin (N+1)) (z : Cf N) (y) := g y*f (i.insertNth y z)
  let F (k : Space) (z) := ∑ i, (zc volume id (h i z) ((2*π)•k)^2+zs volume id (h i z) ((2*π)•k)^2)
  have F0 (k z) : 0≤F k z := by positivity
  have mF : Measurable (Function.uncurry F) := by
    refine Finset.measurable_sum _ fun i _ => Measurable.add (Measurable.pow_const ?_ _) (Measurable.pow_const ?_ _) <;>
    refine (StronglyMeasurable.integral_prod_right (Continuous.stronglyMeasurable ?_)).measurable <;> simp only [h,Function.uncurry_def,id] <;> fun_prop
  have gg := (Sz.of s.cs).l g
  --> gg : Sz (g * g)
  have a (k) : ∃ t ≤ 2*∫ y, (g*g) y, HV (F k) t := by
    have i (c : Space → ℝ) (hc : Continuous c) : Integrable fun y => (c y*g y)^2 := Continuous.integrable_of_hasCompactSupport (by fun_prop) (by simp only [sq]; /-> c : Space → ℝ;  hc : Continuous c  ⊢ HasCompactSupport fun y => c y * g y * (c y * g y) -/ exact (s.cs.mul_left (f:=c)).mul_left)
    have a := hi (i (fun y => cos (dot ((2*π)•k) y)) (by fun_prop))
    --> a : HI volume (fun y => (cos (dot ((2 * π) • k) y) * g y) ^ 2) (∫ (x : Space), (cos (dot ((2 * π) • k) x) * g x) ^ 2)
    have b := hi (i (fun y => sin (dot ((2*π)•k) y)) (by fun_prop))
    --> b : HI volume (fun y => (sin (dot ((2 * π) • k) y) * g y) ^ 2) (∫ (x : Space), (sin (dot ((2 * π) • k) x) * g x) ^ 2)
    obtain ⟨t,t1,t2⟩ := pauli G nf (by fun_prop) a
    --> t : ℝ;  t1 : t ≤ 2 * ∫ (x : Space), (cos (dot ((2 * π) • k) x) * g x) ^ 2
    --> t2 : HV (fun z => ∑ i, (∫ (y : Space), cos (dot ((2 * π) • k) y) * g y * f (i.insertNth y z)) ^ 2) t
    obtain ⟨u,u1,u2⟩ := pauli G nf (by fun_prop) b
    --> u : ℝ;  u1 : u ≤ 2 * ∫ (x : Space), (sin (dot ((2 * π) • k) x) * g x) ^ 2
    --> u2 : HV (fun z => ∑ i, (∫ (y : Space), sin (dot ((2 * π) • k) y) * g y * f (i.insertNth y z)) ^ 2) u
    have := (a.add b).le (hi gg.int) fun y => by simp only [mul_pow,sin_sq,Rg.mul_a]; /-> y : Space  ⊢ cos (dot ((2 * π) • k) y) ^ 2 * g y ^ 2 + (1 - cos (dot ((2 * π) • k) y) ^ 2) * g y ^ 2 ≤ g y * g y -/ linarith
    --> this : (∫ (x : Space), (cos (dot ((2 * π) • k) x) * g x) ^ 2) + ∫ (x : Space), (sin (dot ((2 * π) • k) x) * g x) ^ 2 ≤ ∫ (x : Space), (g * g) x
    exact ⟨t+u,by linarith,(t2.add u2).to (fun z => by simp only [F,sum_add_distrib,zc,zs,h,id,mul_assoc]) rfl⟩
  choose t t1 t2 using a
  --> t : Space → ℝ;  t1 : ∀ (k : Space), t k ≤ 2 * ∫ (y : Space), (g * g) y
  --> t2 : ∀ (k : Space), HV (F k) (t k)
  have p0 (k) : 0≤p k := le_max_right _ _
  have mp : AEStronglyMeasurable (Function.uncurry fun k z => p k*F k z) (volume.prod volume) := hp.1.1.comp_fst.mul mF.aestronglyMeasurable
  have fb := HI.fub ((integrable_prod_iff mp).2 ⟨.of_forall fun k => (t2 k).1.const_mul (p k),(hp.1.mul_const (2*∫ y, (g*g) y)).mono' mp.norm.integral_prod_right' (.of_forall fun k => by
    --> k : Space
    --> ⊢ ‖∫ (y : Cf N), ‖Function.uncurry (fun k z => p k * F k z) (k, y)‖‖ ≤ p k * (2 * ∫ (y : Space), (g * g) y)
    simp only [Function.uncurry,norm_mul,norm_of_nonneg (p0 k),norm_of_nonneg (F0 _ _),integral_const_mul,(t2 k).2,norm_of_nonneg ((t2 k).pos (F0 k))]; gcongr; apply t1)⟩) (.of_forall fun _ => rfl)
  --> fb : HI volume (fun x => ∫ (y : Cf N), p x * F x y) (∫ (y : Cf N) (x : Space), p x * F x y) ∧ Integrable (fun x => ∫ (x_1 : Space), p x_1 * F x_1 x) volume
  have A := fb.1.le (hp.mul (2*∫ y, (g*g) y)) fun k => by rw [((t2 k).mul _).2]; /-> k : Space  ⊢ p k * t k ≤ (2 * ∫ (y : Space), (g * g) y) * p k -/ nlinarith [p0 k,t1 k]
  --> A : ∫ (y : Cf N) (x : Space), p x * F x y ≤ (2 * ∫ (y : Space), (g * g) y) * (μ ^ 2 / (8 * π))
  let u (i) := pb g (pr i)*f
  let q (i) := μ•(u i*u i)-∑ m, dp i (e2 m) (u i)*dp i (e2 m) (u i)
  have sf := G.1
  --> sf : Sz f
  have sq' (i) : Sz (q i) := by simp only [q,u]; /-> ⊢ Sz (μ • (pb g (pr i) * f * (pb g (pr i) * f)) - ∑ x, (dp i (e2 x)) (pb g (pr i) * f) * (dp i (e2 x)) (pb g (pr i) * f)) -/ sz
  have B := (HI.all fun i => (sq' i).hv.slice i).le (hi fb.2) fun z => by
    --> z : Cf N  ⊢ ∑ i, ∫ (y : Space), (q i) (i.insertNth y z) ≤ ∫ (x : Space), p x * F x z
    have e (i) : h i z = u i ∘ fun y => Function.update (i.insertNth 0 z : Cf (N+1)) i y := by ext; /-> x✝ : Space  ⊢ h i z x✝ = (⇑(u i) ∘ fun y => Function.update (i.insertNth 0 z) i y) x✝ -/ simp [h,u]
    have sm (i) : ContDiff ℝ (⊤:ℕ∞) (h i z) := e i ▸ (u i).sm.comp (contDiff_update _ (i.insertNth 0 z : Cf (N+1)) i)
    have cs (i) : HasCompactSupport (h i z) := s.cs.mul_right
    simp only [F,mul_sum]; rw [integral_finset_sum]
    --> ⊢ … ≤ ∑ i, ∫ (a : Space), p a * (zc volume id (h i z) ((2 * π) • a) ^ 2 + zs volume id (h i z) ((2 * π) • a) ^ 2)
    · refine sum_le_sum fun i _ => le_trans (le_of_eq ?_) (berezin (sm i) (cs i) μ hp.1 fun _ => le_max_left _ _)
      --> i : Fin (N + 1);  x✝ : i ∈ univ
      --> ⊢ ∫ (y : Space), (q i) (i.insertNth y z) = ∫ (y : Space), μ * h i z y ^ 2 - ∑ m, (fderiv ℝ (h i z) y) (e2 m) ^ 2
      congr 1; ext y
      --> y : Space  ⊢ (q i) (i.insertNth y z) = μ * h i z y ^ 2 - ∑ m, (fderiv ℝ (h i z) y) (e2 m) ^ 2
      have this (v) : fderiv ℝ (h i z) y v = dp i v (u i) (i.insertNth y z) := by
        rw [e]; erw [(((u i).diff _).hasFDerivAt.comp y (hasFDerivAt_update (𝕜:=ℝ) (i:=i) (i.insertNth 0 z : Cf (N+1)) y)).fderiv]; simp [dp,dd_a]; congr 1; funext j
        --> j : Fin (N + 1)  ⊢ (Pi.single i (ContinuousLinearMap.id ℝ Space) j) v = Pi.single i v j
        by_cases h : j=i <;> simp [h]
      simp only [this]; /-> ⊢ (q i) (i.insertNth y z) = μ * h i z y ^ 2 - ∑ x, ((dp i (e2 x)) (u i)) (i.insertNth y z) ^ 2 -/ simp [q,e,sq]
    --> ⊢ ∀ i ∈ univ, Integrable (fun x => p x * (zc volume id (h i z) ((2 * π) • x) ^ 2 + zs volume id (h i z) ((2 * π) • x) ^ 2)) volume
    intro i _
    --> i : Fin (N + 1);  a✝ : i ∈ univ
    have ih : Integrable (h i z) := (sm i).continuous.integrable_of_hasCompactSupport (cs i)
    obtain ⟨a,b⟩ := z_cont measurable_id ih
    --> a : Continuous (zc volume id (h i z));  b : Continuous (zs volume id (h i z))
    exact bdI hp.1 (by fun_prop) ((∫ y, |h i z y|)^2+(∫ y, |h i z y|)^2) fun k => by
      --> k : Space
      --> ⊢ |zc volume id (h i z) ((2 * π) • k) ^ 2 + zs volume id (h i z) ((2 * π) • k) ^ 2| ≤ (∫ (y : Space), |h i z y|) ^ 2 + (∫ (y : Space), |h i z y|) ^ 2
      grw [abs_add_le,abs_pow,abs_pow,(z_bd measurable_id ih _).1,(z_bd measurable_id ih _).2]
  --> B : ∑ i, II (q i) ≤ ∫ (x : Cf N) (x_1 : Space), p x_1 * F x_1 x
  have C (i) : II (μ•(pb (g*g) (pr i)*(f*f))-(1+δ)•∑ m, dp i (e2 m) f*dp i (e2 m) f-(2*(δ+δ^2))•(f*f)) ≤ II (q i) := Sz.mono (by sz) (sq' i) fun x => by
    --> i : Fin (N + 1);  x : Cf (N + 1)
    --> ⊢ (μ • (pb (g * g) (pr i) * (f * f)) - (1 + δ) • ∑ m, (dp i (e2 m)) f * (dp i (e2 m)) f - (2 * (δ + δ ^ 2)) • (f * f)) x ≤ (q i) x
    have this (m) : dp i (e2 m) (u i) x^2 ≤ (1+δ)*dp i (e2 m) f x^2+(δ+δ^2)*f x^2 := by
      have a : |dd (e2 m) g (x i)| ≤ δ := by simpa [e2] using s.d (e2 m) (x i)
      rw [← sq_abs]; simp only [u,dp,dd_mul,dd_pb,Rg.add_a,Rg.mul_a,pb_a,pr_a,Pi.single_eq_same]
      --> ⊢ |g (x i) * ((dd (Pi.single i (e2 m))) f) x + f x * ((dd (e2 m)) g) (x i)| ^ 2 ≤ (1 + δ) * ((dd (Pi.single i (e2 m))) f) x ^ 2 + (δ + δ ^ 2) * f x ^ 2
      generalize dd (Pi.single i (e2 m)) f x = t
      --> t1 : ∀ (k : Space), t✝ k ≤ 2 * ∫ (y : Space), (g * g) y;  t2 : ∀ (k : Space), HV (F k) (t✝ k);  t : ℝ
      --> ⊢ |g (x i) * t + f x * ((dd (e2 m)) g) (x i)| ^ 2 ≤ (1 + δ) * t ^ 2 + (δ + δ ^ 2) * f x ^ 2
      grw [abs_add_le,abs_mul,abs_mul,a,(abs_of_nonneg (s.p (x i))).trans_le (s.l _)]
      --> ⊢ (1 * |t| + |f x| * δ) ^ 2 ≤ (1 + δ) * t ^ 2 + (δ + δ ^ 2) * f x ^ 2
      rw [← sq_abs t,← sq_abs (f x)]; /-> ⊢ (1 * |t| + |f x| * δ) ^ 2 ≤ (1 + δ) * |t| ^ 2 + (δ + δ ^ 2) * |f x| ^ 2 -/ linarith [mul_nonneg d.le (sq_nonneg (|t|-|f x|))]
    simp [q,show u i x = g (x i)*f x from rfl]; /-> ⊢ μ * (g (x i) * g (x i) * (f x * f x)) ≤ μ * (g (x i) * f x * (g (x i) * f x)) - (((dp i (e2 0)) (u i)) x * ((dp i (e2 0)) (u i)) x + ((dp i (e2 1)) (u i)) x * ((dp i (e2 1)) (u i)) x) + 2 * (δ + δ ^ 2) * (f x * f x) + ((1 + δ) * (((dp i (e2 0)) f) x * ((dp i (e2 0)) f) x) + (1 + δ) * (((dp i (e2 1)) f) x * ((dp i (e2 1)) f) x)) -/ linarith [this 0,this 1]
  have C := sum_le_sum (s:=univ) fun i _ => C i
  --> C : ∑ i, … ≤ ∑ i, II (q i)
  simp only [map_sub,map_smul,map_sum,nf,smul_eq_mul,sum_sub_distrib,← mul_sum,← KK.eq_1,sum_const,card_univ,Fintype.card_fin,nsmul_eq_mul] at C
  --> C : μ * ∑ i, II (pb (g * g) (pr i) * (f * f)) - (1 + δ) * KK f f - 2 * (δ + δ ^ 2) * (↑(N + 1) * 1) ≤ ∑ i, II (q i)
  rw [sum_mul,map_sum]; push_cast at C; /-> C : … - 2 * (δ + δ ^ 2) * ((↑N + 1) * 1) ≤ ∑ i, II (q i)  ⊢ μ * ∑ x, II (pb (g * g) (pr x) * (f * f)) - (1 + δ) * KK f f - 2 * (δ + δ ^ 2) * (↑N + 1) ≤ … -/ linear_combination A+B+C
theorem start : Bnd 0 (π*n0) 0 := by
  intro ε e
  --> ε : ℝ;  e : ε > 0
  --> ⊢ ∀ᶠ (δ : ℝ) in 𝓝[>] 0, ∀ N > 0, ∀ (b : Rg Space), Adm δ N b → LB (WW N 0 (π * n0) b) ((0 - π * n0 - ε) * ↑N)
  filter_upwards [small (f:=fun δ => π*n0*(2*δ+δ^2)+2*δ) (e:=ε) (by fun_prop) (by simpa)]
  --> ⊢ ∀ (a : ℝ), 0 < a ∧ π * n0 * (2 * a + a ^ 2) + 2 * a < ε → ∀ N > 0, ∀ (b : Rg Space), Adm a N b → …
  rintro δ ⟨d,l⟩ (_|N) N0 b ⟨-,ib,g,s,rfl⟩ f G nf
  --> δ : ℝ;  d : 0 < δ;  l : π * n0 * (2 * δ + δ ^ 2) + 2 * δ < ε;  N0 : 0 > 0;  g : Rg Space
  --> s : Slow δ g;  ib : n0 * ∫ (x : Space), (g * g) x ≤ (1 + δ) * ↑0;  f : Rg (Cf 0);  G : Good f
  --> nf : II (f * f) = 1  ⊢ (0 - π * n0 - ε) * ↑0 ≤ QQ (WW 0 0 (π * n0) (g * g)) f f
  · omega
  --> δ : ℝ;  d : 0 < δ;  l : π * n0 * (2 * δ + δ ^ 2) + 2 * δ < ε;  N : ℕ;  N0 : N + 1 > 0;  g : Rg Space
  --> s : Slow δ g;  ib : n0 * ∫ (x : Space), (g * g) x ≤ (1 + δ) * ↑(N + 1);  f : Rg (Cf (N + 1))
  --> G : Good f;  nf : II (f * f) = 1
  --> ⊢ (0 - π * n0 - ε) * ↑(N + 1) ≤ QQ (WW (N + 1) 0 (π * n0) (g * g)) f f
  have n := n0_pos
  --> n : 0 < n0
  have := liyau s d G nf (μ:=2*π*n0*(1+δ)) (by positivity)
  --> this : 2 * π * n0 * (1 + δ) * II ((∑ i, pb (g * g) (pr i)) * (f * f)) - (1 + δ) * KK f f - 2 * (δ + δ ^ 2) * (↑N + 1) ≤ (2 * π * n0 * (1 + δ)) ^ 2 / (4 * π) * ∫ (y : Space), (g * g) y
  rw [show (2*π*n0*(1+δ))^2/(4*π) = π*n0*(1+δ)^2*n0 by field_simp; ring] at this
  --> this : … ≤ π * n0 * (1 + δ) ^ 2 * n0 * ∫ (y : Space), (g * g) y
  rw [QQ,show WW (N+1) 0 (π*n0) (g*g) = (-2*π*n0)•∑ i, pb (g*g) (pr i) by ext; simp [WW_a]; ring_nf; try simp,smul_mul_assoc,map_smul,smul_eq_mul]
  --> ⊢ (0 - π * n0 - ε) * ↑(N + 1) ≤ KK f f + -2 * π * n0 * II ((∑ i, pb (g * g) (pr i)) * (f * f))
  apply le_of_mul_le_mul_left _ (show 0<1+δ by positivity)
  --> ⊢ (1 + δ) * ((0 - π * n0 - ε) * ↑(N + 1)) ≤ (1 + δ) * (KK f f + …)
  push_cast at ib ⊢
  --> ib : n0 * ∫ (x : Space), (g * g) x ≤ (1 + δ) * (↑N + 1)
  --> ⊢ (1 + δ) * ((0 - π * n0 - ε) * (↑N + 1)) ≤ …
  linear_combination this+π*n0*(1+δ)^2*ib+(1+δ)*(N+1)*l.le
end
end
section
open MeasureTheory Real Finset Topology
noncomputable section
variable {N : ℕ}
abbrev T2 := Fin 2 → ℝ
def Ep : T2 →L[ℝ] Space := ∑ k, (ContinuousLinearMap.proj k : T2 →L[ℝ] ℝ).smulRight (edge k)
lemma Ep_a (t) : Ep t = ∑ k, t k • edge k := by simp [Ep]
lemma Ep0 (t) : Ep t 0 = 76.18*t 0+38.09*t 1 := by simp [Ep,edge]; /-> ⊢ t 0 * 76.18 + t 1 * 38.09 = 76.18 * t 0 + 38.09 * t 1 -/ ring
lemma Ep1 (t) : Ep t 1 = 38.09*√3*t 1 := by simp [Ep,edge]; /-> ⊢ t 1 * (38.09 * √3) = 38.09 * √3 * t 1 -/ ring
lemma Epn (t) : ‖Ep t‖^2 = 76.18^2*(t 0^2+t 0*t 1+t 1^2) := by rw [nsq,Ep0,Ep1]; simp [mul_pow]; /-> ⊢ (76.18 * t 0 + 38.09 * t 1) ^ 2 + 38.09 ^ 2 * 3 * t 1 ^ 2 = 76.18 ^ 2 * (t 0 ^ 2 + t 0 * t 1 + t 1 ^ 2) -/ ring
lemma Ep_lo (t) (k) : |t k| ≤ ‖Ep t‖ := by
  apply abs_le_of_sq_le_sq _ (norm_nonneg _)
  --> ⊢ t k ^ 2 ≤ ‖Ep t‖ ^ 2
  rw [Epn]; /-> ⊢ t k ^ 2 ≤ 76.18 ^ 2 * (t 0 ^ 2 + t 0 * t 1 + t 1 ^ 2) -/ fin_cases k <;> simp <;> nlinarith [sq_nonneg (t 0+t 1),sq_nonneg (t 0),sq_nonneg (t 1)]
lemma Ep_inj : Function.Injective Ep := (injective_iff_map_eq_zero _).2 fun t h => funext fun k => by simpa [h] using Ep_lo t k
def Ee : T2 ≃L[ℝ] Space := (Ep.toLinearMap.linearEquivOfInjective Ep_inj (by simp)).toContinuousLinearEquiv
@[simp] lemma Ee_a (t) : Ee.symm (Ep t) = t := Ee.symm_apply_apply t
@[simp] lemma Ee_b (t) : Ep (Ee.symm t) = t := Ee.apply_symm_apply t
lemma HI.ep {f : Space → ℝ} {a} (h : HV f a) : HV (fun t => f (Ep t)) (n0*a) := by
  let M : Matrix (Fin 2) (Fin 2) ℝ := !![76.18,38.09;0,38.09*√3]
  have d : M.det⁻¹ = n0 := by simp [M,n0]; /-> ⊢ (√3)⁻¹ * 38.09⁻¹ * 76.18⁻¹ = (√3)⁻¹ * (38.09⁻¹ * 76.18⁻¹) -/ ring
  have m := map_matrix_volume_pi_eq_smul_volume_pi (M:=M) (by simp [M]; /-> ⊢ ¬76.18 = 0 ∧ ¬38.09 = 0 -/ norm_num)
  --> m : Measure.map (⇑(Matrix.toLin' M)) volume = ENNReal.ofReal |M.det⁻¹| • volume
  rw [d,abs_of_pos n0_pos] at m
  --> m : Measure.map (⇑(Matrix.toLin' M)) volume = ENNReal.ofReal n0 • volume
  have h := h.mp (PiLp.volume_preserving_toLp (Fin 2))
  --> h : HI volume (fun x => f (WithLp.toLp 2 x)) a
  refine ((hi (h.1.smul_measure ENNReal.ofReal_ne_top)).mp ⟨(LinearMap.continuous_of_finiteDimensional _).measurable,m⟩).to (fun t => ?_) (by simp [h.2,n0_pos.le])
  --> t : Fin 2 → ℝ  ⊢ f (WithLp.toLp 2 ((Matrix.toLin' M) t)) = f (Ep t)
  congr 1; ext i; /-> i : Fin 2  ⊢ (WithLp.toLp 2 ((Matrix.toLin' M) t)).ofLp i = (Ep t).ofLp i -/ fin_cases i <;> simp [Ep0,Ep1,M,Matrix.vecHead,Matrix.vecTail]
def Om (n : ℕ) : Set T2 := Set.Icc 0 fun _ => n
lemma mOm (n) : MeasurableSet (Om n) := measurableSet_Icc
instance finOm (n) : IsFiniteMeasure (volume.restrict (Om n)) := isFiniteMeasure_restrict.2 measure_Icc_lt_top.ne
lemma boxI {a b : ℝ} (h : a≤b) (c) : HI (volume.restrict (Set.Icc (fun _ => a : T2) fun _ => b)) (fun _ => c) ((b-a)^2*c) :=
  ⟨continuous_const.integrableOn_Icc,by simp [Measure.real,volume_Icc_pi,h]⟩
lemma OmI (n c) : HI (volume.restrict (Om n)) (fun _ => c) (n^2*c) := (boxI n.cast_nonneg c).to (fun _ => rfl) (by simp)
def UU (n : ℕ) (s : ℝ) (r : Space) := ∫ t in Om n, G (s^2) (r-Ep t)
def BB (n s) := ∫ t in Om n, UU n s (Ep t)
def PP (s : ℝ) (x : Cf N) := ∑ i, ∑ j∈Iio i, G (s^2) (x i-x j)
def JJ (n s) (x : Cf N) := PP s x-∑ i, UU n s (x i)+BB n s/2
def cI := 2/√π
lemma cI_pos : 0<cI := by unfold cI; /-> ⊢ 0 < 2 / √π -/ positivity
def Θ := π*n0
lemma Θ_pos : 0<Θ := mul_pos pi_pos n0_pos
abbrev HP := HI (volume.restrict (Set.Ioi (0:ℝ)))
lemma pairs (f : Fin N → Fin N → ℝ) (h : ∀ i j, f i j = f j i) : ∑ i, ∑ j, f i j = 2*∑ i, ∑ j∈Iio i, f i j+∑ i, f i i := by
  have a (i j) : f i j = (if j∈Iio i then f i j else 0)+(if i∈Iio j then f j i else 0)+if i=j then f i j else 0 := by simp only [mem_Iio]; grind
  rw [sum_congr rfl fun i _ => sum_congr rfl fun j _ => a i j]; simp only [sum_add_distrib]
  rw [sum_comm (f:=fun i j => if i∈Iio j then f j i else 0)]; simp only [sum_ite_mem]; simp; ring
lemma PP_eq (s) (x : Cf N) : ∑ i, ∑ j, G (s^2) (x i-x j) = 2*PP s x+N := by rw [pairs _ fun _ _ => G_comm ..]; /-> ⊢ 2 * ∑ i, ∑ j < i, G (s ^ 2) (x i - x j) + ∑ i, G (s ^ 2) (x i - x i) = 2 * PP s x + ↑N -/ simp [PP]
lemma PP0 (s) (x : Cf N) : 0≤PP s x := by unfold PP G; /-> ⊢ 0 ≤ ∑ i, ∑ j < i, rexp (-s ^ 2 * ‖x i - x j‖ ^ 2) -/ positivity
lemma Grep {r : Space} (h : r≠0) : HP (fun s => cI*G (s^2) r) (1/‖r‖) :=
  ((HI.mk (integrable_exp_neg_mul_sq (b:=‖r‖^2) (by positivity)).integrableOn (integral_gaussian_Ioi _)).mul cI).to (fun s => by simp [G,mul_comm]) (by simp [cI]; /-> ⊢ √π / ‖r‖ / √π = ‖r‖⁻¹ -/ field_simp)
lemma Gfull {a} (h : 0<a) (r) : HV (fun t => G a (r-Ep t)) (Θ/a) := ((G_int h).shift r).ep.to (fun _ => rfl) (by unfold Θ; /-> ⊢ n0 * (π / a) = π * n0 / a -/ ring)
lemma UI (n s r) : HI (volume.restrict (Om n)) (fun t => G (s^2) (r-Ep t)) (UU n s r) := hi (Continuous.integrableOn_Icc (by fun_prop))
lemma U0 (n s r) : 0≤UU n s r := (UI n s r).pos fun _ => (G_pos ..).le
lemma U1 (n s r) : UU n s r ≤ n^2 := by simpa using (UI n s r).le (OmI n 1) fun _ => G_le (sq_nonneg _) _
lemma HI.part {T : Type} [MeasurableSpace T] {μ : Measure T} {f a} (h : HI μ f a) (p : ∀ x, 0≤f x) (S) : ∫ x in S, f x ∂μ ≤ a := h.2 ▸ setIntegral_le_integral h.1 (.of_forall p)
lemma U2 (n) {s} (h : 0< s) (r) : UU n s r ≤ Θ/s^2 := (Gfull (by positivity) r).part (fun _ => (G_pos ..).le) _
lemma U3 (n) {s} (h : 0< s) (r) : UU n s r ≤ (Θ+n^2)*(1+s^2)⁻¹ := by
  have := U2 n h r
  --> this : UU n s r ≤ Θ / s ^ 2
  rw [le_div_iff₀ (by positivity)] at this; rw [le_mul_inv_iff₀ (by positivity)]; /-> this : UU n s r * s ^ 2 ≤ Θ  ⊢ UU n s r * (1 + s ^ 2) ≤ Θ + ↑n ^ 2 -/ linarith [U1 n s r]
@[fun_prop] lemma Um (n) : Measurable fun p : ℝ × Space => UU n p.1 p.2 :=
  (StronglyMeasurable.integral_prod_right (Continuous.stronglyMeasurable (by fun_prop))).measurable
lemma UXI (n s) {X : T2 → Space} (m : Measurable X) : HI (volume.restrict (Om n)) (fun t => UU n s (X t)) (∫ t in Om n, UU n s (X t)) :=
  hi ((OmI n (n^2)).1.mono' (Measurable.aestronglyMeasurable (by fun_prop)) (.of_forall fun t => by rw [norm_of_nonneg (U0 ..)]; /-> ⊢ UU n s (X t) ≤ ↑n ^ 2 -/ apply U1))
lemma tonelli {U : Type} [MeasurableSpace U] {ν : Measure U} [SFinite ν] {F : ℝ → U → ℝ} {f g : ℝ → ℝ} {H : U → ℝ} {S} (hS : MeasurableSet S) (m : AEStronglyMeasurable (Function.uncurry F) ((volume.restrict S).prod ν)) (p : ∀ s y, 0≤F s y)
    (h : ∀ s, HI ν (F s) (f s)) (i : IntegrableOn g S) (l : ∀ s∈S, f s≤g s) (e : ∀ᵐ y ∂ν, ∫ s in S, F s y = H y) : HI (volume.restrict S) f (∫ y, H y ∂ν) ∧ Integrable H ν := by
  have := HI.fub ((integrable_prod_iff m).2 ⟨.of_forall fun s => (h s).1,i.mono' m.norm.integral_prod_right' (ae_restrict_of_forall_mem hS fun s hs => by
    --> s : ℝ;  hs : s ∈ S  ⊢ ‖∫ (y : U), ‖Function.uncurry F (s, y)‖ ∂ν‖ ≤ g s
    simpa only [Function.uncurry,norm_of_nonneg (p _ _),(h s).2,norm_of_nonneg ((h s).pos (p s))] using l s hs)⟩) e
  --> this : HI (volume.restrict S) (fun x => ∫ (y : U), F x y ∂ν) (∫ (y : U), H y ∂ν) ∧ Integrable H ν
  simpa only [(h _).2] using this
lemma Urep (n r) : HP (fun s => cI*UU n s r) (background n r) := by
  have c := cI_pos
  --> c : 0 < cI
  refine (tonelli (g:=fun s => cI*((Θ+n^2)*(1+s^2)⁻¹)) measurableSet_Ioi (Continuous.aestronglyMeasurable (by fun_prop)) (fun s t => mul_nonneg c.le (G_pos ..).le) (fun s => (UI n s r).mul cI)
    ((integrable_inv_one_add_sq.const_mul _).const_mul _).integrableOn (fun s h => by grw [U3 n h]) ?_).1
  --> ⊢ ∀ᵐ (y : T2) ∂volume.restrict (Om n), ∫ (s : ℝ) in Set.Ioi 0, cI * G (s ^ 2) (r - Ep y) = 1 / ‖r - ∑ k, y k • edge k‖
  filter_upwards [Measure.ae_ne _ (Ee.symm r)] with t h
  --> t : T2;  h : t ≠ Ee.symm r
  --> ⊢ ∫ (s : ℝ) in Set.Ioi 0, cI * G (s ^ 2) (r - Ep t) = 1 / ‖r - ∑ k, t k • edge k‖
  rw [← Ep_a]; /-> ⊢ ∫ (s : ℝ) in Set.Ioi 0, cI * G (s ^ 2) (r - Ep t) = 1 / ‖r - Ep t‖ -/ exact (Grep (sub_ne_zero.2 fun e => h (by simp [e]))).2
lemma Brep (n) : HP (fun s => cI*BB n s) (∫ t in Om n, background n (Ep t)) := by
  have c := cI_pos
  --> c : 0 < cI
  exact (tonelli (g:=fun s => cI*(n^2*((Θ+n^2)*(1+s^2)⁻¹))) measurableSet_Ioi (Measurable.aestronglyMeasurable (by fun_prop)) (fun s t => mul_nonneg c.le (U0 ..)) (fun s => (UXI n s Ep.measurable).mul cI)
    (((integrable_inv_one_add_sq.const_mul _).const_mul _).const_mul _).integrableOn (fun s h => by grw [(UXI n s Ep.measurable).le (OmI n _) fun _ => U3 n h _]) (.of_forall fun _ => (Urep _ _).2)).1
lemma Prep {x : Cf N} (h : x.Injective) : HP (fun s => cI*PP s x) (∑ i, ∑ j∈Iio i, 1/‖x i-x j‖) := by
  simp only [PP,mul_sum]
  --> ⊢ HP (fun s => ∑ x_1, ∑ i < x_1, cI * G (s ^ 2) (x x_1 - x i)) (∑ i, ∑ j < i, 1 / ‖x i - x j‖)
  exact HI.all fun i => HI.sum _ fun j m => Grep (sub_ne_zero.2 (h.ne (mem_Iio.1 m).ne'))
lemma Jrep (n) {x : Cf N} (h : x.Injective) : HP (fun s => cI*JJ n s x) (coulomb n x) :=
  (((Prep h).sub (HI.all fun i => Urep n (x i))).add ((Brep n).mul (1/2))).to (fun s => by rw [JJ,← mul_sum]; ring) (by simp only [coulomb,Ep_a,Om]; /-> ⊢ ∑ i, ∑ j < i, 1 / ‖x i - x j‖ - ∑ i, background n (x i) + 1 / 2 * ∫ (t : T2) in Set.Icc 0 fun x => ↑n, background n (∑ k, t k • edge k) = ∑ i, ∑ j < i, 1 / ‖x i - x j‖ - ∑ i, background n (x i) + (∫ (t : Fin 2 → ℝ) in Set.Icc 0 fun x => ↑n, background n (∑ k, t k • edge k)) / 2 -/ ring)
lemma ae_inj : ∀ᵐ x : Cf N, x.Injective := by
  refine ae_all_iff.2 fun i => ae_all_iff.2 fun j => ?_
  --> i j : Fin N  ⊢ ∀ᵐ (a : Cf N), a i = a j → i = j
  by_cases h : i=j
  --> h : i = j
  · simp [h]
  --> h : ¬i = j
  refine measure_mono_null (fun x hx => ?_) (Measure.addHaar_submodule volume (LinearMap.ker (pr i-pr j).toLinearMap) fun e => ?_)
  --> x : Cf N;  hx : x ∈ {x | (fun a => a i = a j → i = j) x}ᶜ  ⊢ x ∈ ↑(↑(pr i - pr j)).ker
  · simpa [h,sub_eq_zero] using hx
  --> e : (↑(pr i - pr j)).ker = ⊤  ⊢ False
  · have := Submodule.eq_top_iff'.1 e (Pi.single i (e2 0)); /-> this : Pi.single i (e2 0) ∈ (↑(pr i - pr j)).ker -/ simp [h,e2] at this
lemma coulI (n) {q : Cf N → ℝ} (c : Continuous q) (k : HasCompactSupport q) : Integrable fun x => coulomb n x*q x := by
  have iq : Integrable q := c.integrable_of_hasCompactSupport k
  have c0 := cI_pos
  --> c0 : 0 < cI
  simp only [coulomb,add_mul,sub_mul,sum_mul]
  --> ⊢ Integrable (fun x => ∑ x_1, ∑ i < x_1, 1 / ‖x x_1 - x i‖ * q x - ∑ i, background n (x i) * q x + (∫ (t : Fin 2 → ℝ) in Set.Icc 0 fun x => ↑n, background n (∑ k, t k • edge k)) / 2 * q x) volume
  refine ((integrable_finset_sum _ fun i _ => integrable_finset_sum _ fun j m => ?_).sub' (integrable_finset_sum _ fun i _ => ?_)).fun_add (iq.const_mul _)
  --> i : Fin N;  x✝ : i ∈ univ;  j : Fin N;  m : j ∈ Iio i
  --> ⊢ Integrable (fun a => 1 / ‖a i - a j‖ * q a) volume
  · cases N with
    --> q : Cf 0 → ℝ;  i j : Fin 0  ⊢ Integrable ((fun i_1 a => 1 / ‖a i - a i_1‖ * q a) j) volume
    | zero => exact i.elim0
    | succ N =>
    --> q : Cf (N + 1) → ℝ;  i j : Fin (N + 1)
    --> ⊢ Integrable ((fun i_1 a => 1 / ‖a i - a i_1‖ * q a) j) volume
    obtain ⟨j,rfl⟩ := Fin.exists_succAbove_eq (mem_Iio.1 m).ne
    --> j : Fin N;  m : i.succAbove j ∈ Iio i
    --> ⊢ Integrable ((fun i_1 a => 1 / ‖a i - a i_1‖ * q a) (i.succAbove j)) volume
    let F (p : Cf N × Space) : Cf (N+1) := i.insertNth (p.2+p.1 j) p.1
    have mp : MeasurePreserving F (volume.prod volume) volume := (mp_ins i).comp (Measure.measurePreserving_swap.comp ((MeasurePreserving.id (volume : Measure (Cf N))).skew_product (g:=fun z y => y+z j) (by fun_prop) (.of_forall fun z => map_add_right_eq_self _ _)))
    rw [← mp.integrable_comp (Measurable.aestronglyMeasurable (by fun_prop))]
    --> ⊢ Integrable ((fun i_1 a => 1 / ‖a i - a i_1‖ * q a) (i.succAbove j) ∘ F) (volume.prod volume)
    obtain ⟨R,hR⟩ := k.isBounded.exists_norm_le
    --> R : ℝ;  hR : ∀ x ∈ tsupport q, ‖x‖ ≤ R
    obtain ⟨C,hC⟩ := c.bounded_above_of_compact_support k
    --> C : ℝ;  hC : ∀ (x : Cf (N + 1)), ‖q x‖ ≤ C
    have C0 := (norm_nonneg _).trans (hC 0)
    --> C0 : 0 ≤ C
    have a : IntegrableOn (fun y : Space => 1/‖y‖) (Metric.ball 0 (2*R+1)) := integrableOn_ball_of_norm_le_rpow (C:=1) (α:=1) (by simp) (by simp) (.of_forall fun y => by simp [rpow_neg_one]) (Measurable.aestronglyMeasurable (by fun_prop))
    have b : IntegrableOn (fun _ : Cf N => C) (Metric.closedBall 0 R) := integrableOn_const measure_closedBall_lt_top.ne
    --> b : IntegrableOn (fun x => C) (Metric.closedBall 0 R) volume
    refine ((b.integrable_indicator measurableSet_closedBall).mul_prod (a.integrable_indicator measurableSet_ball)).mono (Measurable.comp (by fun_prop) mp.1).aestronglyMeasurable (.of_forall fun p => ?_)
    --> p : Cf N × Space
    --> ⊢ ‖… p‖ ≤ ‖(Metric.closedBall 0 R).indicator (fun x => C) p.1 * (Metric.ball 0 (2 * R + 1)).indicator (fun y => 1 / ‖y‖) p.2‖
    by_cases h : q (F p)=0
    --> h : q (F p) = 0
    · simp [h]; /-> ⊢ 0 ≤ |…| * |… (fun y => ‖y‖⁻¹) p.2| -/ positivity
    --> h : ¬q (F p) = 0
    have r := fun l => (norm_le_pi_norm _ l).trans (hR _ (subset_tsupport _ h))
    --> r : ∀ (l : Fin (N + 1)), ‖F p l‖ ≤ R
    have r1 (l) : ‖p.1 l‖≤R := by simpa [F] using r (i.succAbove l)
    have r2 : ‖p.2+p.1 j‖≤R := by simpa [F] using r i
    rw [Set.indicator_of_mem (mem_closedBall_zero_iff.2 ((pi_norm_le_iff_of_nonneg ((norm_nonneg _).trans r2)).2 r1)),Set.indicator_of_mem (mem_ball_zero_iff.2 (by linarith [norm_le_add_norm_add p.2 (p.1 j),r1 j]))]
    --> ⊢ ‖((fun i_1 a => 1 / ‖a i - a i_1‖ * q a) (i.succAbove j) ∘ F) p‖ ≤ ‖C * (1 / ‖p.2‖)‖
    simp only [Function.comp,norm_mul]; grw [hC]; /-> ⊢ ‖1 / ‖F p i - F p (i.succAbove j)‖‖ * C ≤ ‖C‖ * ‖1 / ‖p.2‖‖ -/ simp [F,abs_of_nonneg C0,mul_comm]
  --> i : Fin N;  x✝ : i ∈ univ  ⊢ Integrable (fun a => background n (a i) * q a) volume
  · have m : Measurable (background n) := (StronglyMeasurable.integral_prod_right (Measurable.stronglyMeasurable (by fun_prop))).measurable
    refine iq.bdd_mul (Measurable.aestronglyMeasurable (by fun_prop)) (.of_forall fun x => (norm_of_nonneg (integral_nonneg fun _ => by positivity)).trans_le
      ((Urep n _).on (((hi integrable_inv_one_add_sq.integrableOn).mul (Θ+n^2)).mul cI) measurableSet_Ioi fun s h => by grw [U3 n h]))
lemma Jpos (n) {s} (h : 0< s) (x : Cf N) : -(N/2) ≤ JJ n s x := by
  have := (posd Ep.measurable (OmI n 1).1 (Gh_c (a:=s^2) (by positivity)) x).1.pos fun k => by unfold Gh G; /-> k : Space  ⊢ 0 ≤ rexp (-(1 / (4 * s ^ 2)) * ‖k‖ ^ 2) / (4 * π * s ^ 2) * ((∑ i, cos (dot k (x i)) - zc (volume.restrict (Om n)) (⇑Ep) (fun x => 1) k) ^ 2 + (∑ i, sin (dot k (x i)) - zs (volume.restrict (Om n)) (⇑Ep) (fun x => 1) k) ^ 2) -/ positivity
  --> this : 0 ≤ ∑ i, ∑ j, G (s ^ 2) (x i - x j) - 2 * ∑ i, ∫ (t : T2) in Om n, G (s ^ 2) (x i - Ep t) * 1 ∂volume + ∫ (s_1 : T2) in Om n, (∫ (t : T2) in Om n, G (s ^ 2) (Ep s_1 - Ep t) * 1 ∂volume) * 1 ∂volume
  simp only [mul_one,PP_eq] at this; unfold JJ BB UU; /-> this : 0 ≤ 2 * PP s x + ↑N - 2 * ∑ x_1, ∫ (t : T2) in Om n, G (s ^ 2) (x x_1 - Ep t) ∂volume + ∫ (s_1 : T2) in Om n, ∫ (t : T2) in Om n, G (s ^ 2) (Ep s_1 - Ep t) ∂volume ∂volume  ⊢ -(↑N / 2) ≤ (PP s x - ∑ i, ∫ (t : T2) in Om n, G (s ^ 2) (x i - Ep t)) + (∫ (t : T2) (t_1 : T2) in Om n, G (s ^ 2) (Ep t - Ep t_1)) / 2 -/ linarith
def wt (s : ℝ) := 1/s^2+1/s^3
lemma tail {ε} (e : 0<ε) : ∃ d>0, ∀ s>0, ∀ S r, MeasurableSet S → (∀ t∈S, d≤‖r-Ep t‖) → ∫ t in S, G (s^2) (r-Ep t) ≤ ε*wt s := by
  have := Θ_pos
  --> this : 0 < Θ
  refine ⟨2*Θ/ε,by positivity,fun s h S r m l => ?_⟩
  --> s : ℝ;  h : s > 0;  S : Set T2;  r : Space;  m : MeasurableSet S;  l : ∀ t ∈ S, 2 * Θ / ε ≤ ‖r - Ep t‖
  have a := Gfull (a:=s^2/2) (by positivity) r
  --> a : HV (fun t => G (s ^ 2 / 2) (r - Ep t)) (Θ / (s ^ 2 / 2))
  refine ((hi (Gfull (by positivity) r).1.integrableOn).on ((hi a.1.integrableOn).mul (1/(s*(2*Θ/ε)))) m fun t ht => ?_).trans ?_
  --> t : T2;  ht : t ∈ S  ⊢ G (s ^ 2) (r - Ep t) ≤ 1 / (s * (2 * Θ / ε)) * G (s ^ 2 / 2) (r - Ep t)
  · rw [show G (s^2) (r-Ep t) = 1/exp ((s*‖r-Ep t‖)^2/2)*G (s^2/2) (r-Ep t) by simp only [G,one_div,← exp_neg,← exp_add]; /-> ⊢ rexp (-s ^ 2 * ‖r - Ep t‖ ^ 2) = rexp (-((s * ‖r - Ep t‖) ^ 2 / 2) + -(s ^ 2 / 2) * ‖r - Ep t‖ ^ 2) -/ ring_nf]
    --> ⊢ 1 / rexp ((s * ‖r - Ep t‖) ^ 2 / 2) * G (s ^ 2 / 2) (r - Ep t) ≤ …
    have := G_pos (s^2/2) (r-Ep t)
    --> this : 0 < G (s ^ 2 / 2) (r - Ep t)
    gcongr; grw [l t ht,← add_one_le_exp]; /-> ⊢ s * ‖r - Ep t‖ ≤ (s * ‖r - Ep t‖) ^ 2 / 2 + 1 -/ nlinarith [sq_nonneg (s*‖r-Ep t‖-1)]
  --> ⊢ 1 / (s * (2 * Θ / ε)) * ∫ (x : T2) in S, G (s ^ 2 / 2) (r - Ep x) ≤ ε * wt s
  · grw [a.part fun _ => (G_pos ..).le]; unfold wt; field_simp; /-> ⊢ 1 ≤ s + 1 -/ linarith
lemma big (c : ℝ) {e} (h : 0<e) : ∀ᶠ n : ℕ in .atTop, c ≤ e*(n:ℝ) := (tendsto_natCast_atTop_atTop.const_mul_atTop h).eventually_ge_atTop c
lemma bulk {ε} (e : 0<ε) : ∀ᶠ n : ℕ in .atTop, ∀ X : T2 → Space, Measurable X → (∀ t∈Om n, ‖X t-Ep t‖≤400) → ∀ s>0, n^2*(Θ/s^2-ε*wt s) ≤ ∫ t in Om n, UU n s (X t) := by
  have th := Θ_pos
  --> th : 0 < Θ
  obtain ⟨d,d0,h⟩ := tail (half_pos e)
  --> d : ℝ;  d0 : d > 0
  --> h : ∀ s > 0, ∀ (S : Set T2) (r : Space), MeasurableSet S → (∀ t ∈ S, d ≤ ‖r - Ep t‖) → ∫ (t : T2) in S, G (s ^ 2) (r - Ep t) ≤ ε / 2 * wt s
  filter_upwards [big (d+400) one_half_pos,big (8*(d+400)*Θ) e] with n a b X m l s s0
  --> n : ℕ;  a : d + 400 ≤ 1 / 2 * ↑n;  b : 8 * (d + 400) * Θ ≤ ε * ↑n;  X : T2 → Space;  m : Measurable X
  --> l : ∀ t ∈ Om n, ‖X t - Ep t‖ ≤ 400;  s : ℝ;  s0 : s > 0
  have w : 1/s^2 ≤ wt s := le_add_of_nonneg_right (by positivity)
  have w0 : 0≤wt s := by unfold wt; /-> ⊢ 0 ≤ 1 / s ^ 2 + 1 / s ^ 3 -/ positivity
  have sub : Set.Icc (fun _ => d+400 : T2) (fun _ => n-(d+400)) ⊆ Om n := Set.Icc_subset_Icc (fun _ => by simp; linarith) fun _ => by simp; /-> x✝ : Fin 2  ⊢ 0 ≤ d + 400 -/ linarith
  --> sub : (Set.Icc (fun x => d + 400) fun x => ↑n - (d + 400)) ⊆ Om n
  have i := (UXI n s m).1
  --> i : Integrable (fun t => UU n s (X t)) (volume.restrict (Om n))
  refine le_trans ?_ (((boxI (by linarith) (Θ/s^2-ε/2*wt s)).on (hi (IntegrableOn.mono_set i sub)) measurableSet_Icc fun t ht => ?_).trans (setIntegral_mono_set i (.of_forall fun _ => U0 ..) (.of_forall sub)))
  --> ⊢ ↑n ^ 2 * (Θ / s ^ 2 - ε * wt s) ≤ (↑n - (d + 400) - (d + 400)) ^ 2 * (Θ / s ^ 2 - ε / 2 * wt s)
  · have : 0≤(d+400)^2*(Θ/s^2) := by positivity
    have q : (n-(d+400)-(d+400))^2 ≤ (n:ℝ)^2 := by gcongr <;> linarith
    linear_combination 4*this+ε/2*wt s*q+n/(2*s^2)*b+ε*n^2/2*w
  --> t : Fin 2 → ℝ;  ht : t ∈ Set.Icc (fun x => d + 400) fun x => ↑n - (d + 400)
  --> ⊢ Θ / s ^ 2 - ε / 2 * wt s ≤ UU n s (X t)
  have g := Gfull (a:=s^2) (by positivity) (X t)
  --> g : HV (fun t_1 => G (s ^ 2) (X t - Ep t_1)) (Θ / s ^ 2)
  have := h s s0 _ (X t) (mOm n).compl fun y hy => by
    --> y : T2;  hy : y ∈ (Om n)ᶜ  ⊢ d ≤ ‖X t - Ep y‖
    by_contra! c
    --> c : ‖X t - Ep y‖ < d  ⊢ False
    have this (k) : |t k-y k| ≤ d+400 := (Ep_lo (t-y) k).trans (by rw [map_sub]; /-> k : Fin 2  ⊢ ‖Ep t - Ep y‖ ≤ d + 400 -/ linarith [l t (sub ht),norm_sub_le_norm_sub_add_norm_sub (Ep t) (X t) (Ep y),norm_sub_rev (Ep t) (X t)])
    exact hy ⟨fun k => by have p := ht.1 k; simp at p ⊢; linarith [(abs_le.1 (this k)).2],fun k => by have p := ht.2 k; simp at p ⊢; /-> k : Fin 2;  p : t k ≤ ↑n - (d + 400)  ⊢ y k ≤ ↑n -/ linarith [(abs_le.1 (this k)).1]⟩
  --> this : ∫ (t_1 : T2) in (Om n)ᶜ, G (s ^ 2) (X t - Ep t_1) ≤ ε / 2 * wt s
  unfold UU; /-> ⊢ Θ / s ^ 2 - ε / 2 * wt s ≤ ∫ (t_1 : T2) in Om n, G (s ^ 2) (X t - Ep t_1) -/ linarith [integral_add_compl (mOm n) g.1,g.2]
lemma slowsc (g : Rg T2) (c : HasCompactSupport g) (p : ∀ x, 0≤g x) (l : ∀ x, g x≤1) {δ} (d : 0<δ) : ∀ᶠ n : ℕ in .atTop, Slow δ (pb g ((n:ℝ)⁻¹•Ee.symm.toContinuousLinearMap)) := by
  obtain ⟨A,a⟩ := g.tg'.1.continuous.bounded_above_of_compact_support (c.fderiv ℝ)
  --> A : ℝ;  a : ∀ (x : T2), ‖fderiv ℝ (⇑g) x‖ ≤ A
  obtain ⟨B,b⟩ := (g.tg'.1.continuous_fderiv (by simp)).bounded_above_of_compact_support ((c.fderiv ℝ).fderiv ℝ)
  --> B : ℝ;  b : ∀ (x : T2), ‖fderiv ℝ (fderiv ℝ ⇑g) x‖ ≤ B
  have e (k) : ‖Ee.symm k‖≤‖k‖ := (pi_norm_le_iff_of_nonneg (norm_nonneg _)).2 fun i => by simpa using Ep_lo (Ee.symm k) i
  filter_upwards [big A d,big B d,big 1 one_pos] with n ha hb h
  --> n : ℕ;  ha : A ≤ δ * ↑n;  hb : B ≤ δ * ↑n;  h : 1 ≤ 1 * ↑n
  rw [one_mul] at h
  --> h : 1 ≤ ↑n
  refine ⟨(c.comp_smul (c:=(n:ℝ)⁻¹) (by positivity)).comp_homeomorph Ee.symm.toHomeomorph,fun _ => p _,fun _ => l _,fun k x => ?_,fun k x => ?_⟩
  --> k x : Space  ⊢ |((dd k) (pb g ((↑n)⁻¹ • ↑Ee.symm))) x| ≤ δ * ‖k‖
  · rw [dd_pb,pb_a,dd_a,← norm_eq_abs]; grw [ContinuousLinearMap.le_opNorm,a,ha]; simp [norm_smul]; grw [e]; field_simp; /-> ⊢ ‖k‖ ≤ ‖k‖ -/ rfl
  --> k x : Space  ⊢ |((dd k) ((dd k) (pb g ((↑n)⁻¹ • ↑Ee.symm)))) x| ≤ δ * ‖k‖ ^ 2
  · rw [dd_pb,dd_pb,pb_a,dd2,← norm_eq_abs]; grw [ContinuousLinearMap.le_opNorm₂,b,hb]; simp [norm_smul]; grw [e]; field_simp; grw [e]; /-> ⊢ ‖k‖ * ‖k‖ ≤ ↑n * ‖k‖ ^ 2 -/ nlinarith [sq_nonneg ‖k‖,mul_le_mul_of_nonneg_left h (mul_nonneg d.le (sq_nonneg ‖k‖))]
lemma exb {δ ε} (d : 0<δ) (e : 0<ε) : ∀ᶠ n : ℕ in .atTop, ∃ b, Adm δ (n^2) b ∧ ∀ s>0, ∀ r, UU n s r ≤ Θ/s^2*b r+ε*wt s := by
  obtain ⟨η,h0,h1⟩ := (small (f:=fun η => (1+4*η)^2) (e:=1+δ) (by fun_prop) (by simpa)).exists
  --> η : ℝ;  h0 : 0 < η;  h1 : (1 + 4 * η) ^ 2 < 1 + δ
  let χ : ContDiffBump (fun _ => 1/2 : T2) := ⟨1/2+η,1/2+2*η,by linarith,by linarith⟩
  let g := mkR χ (χ.hasCompactSupport.hasTemperateGrowth χ.contDiff)
  have ga (x) : g x = χ x := rfl
  obtain ⟨D,D0,hD⟩ := tail e
  --> D : ℝ;  D0 : D > 0
  --> hD : ∀ s > 0, ∀ (S : Set T2) (r : Space), MeasurableSet S → (∀ t ∈ S, D ≤ ‖r - Ep t‖) → ∫ (t : T2) in S, G (s ^ 2) (r - Ep t) ≤ ε * wt s
  have th := Θ_pos
  --> th : 0 < Θ
  filter_upwards [slowsc g χ.hasCompactSupport χ.nonneg' (fun _ => χ.le_one) d,slowsc (g*g) χ.hasCompactSupport.mul_left (fun _ => mul_self_nonneg _) (fun _ => mul_le_one₀ χ.le_one χ.nonneg χ.le_one) d,big D h0,Filter.eventually_gt_atTop 0] with n s1 s2 l n1
  --> n : ℕ;  s1 : Slow δ (pb g ((↑n)⁻¹ • ↑Ee.symm));  s2 : Slow δ (pb (g * g) ((↑n)⁻¹ • ↑Ee.symm))
  --> l : D ≤ η * ↑n;  n1 : 0 < n
  have n1 : (0:ℝ)<n := by positivity
  refine ⟨_,⟨s2,?_,_,s1,rfl⟩,fun s s0 r => ?_⟩
  --> ⊢ n0 * ∫ (x : Space), (pb (g * g) ((↑n)⁻¹ • ↑Ee.symm)) x ≤ (1 + δ) * ↑(n ^ 2)
  · refine ((hi (Sz.of s2.cs).int).ep.le (HI.ind measurableSet_Icc (boxI (a:= -(2*η*n)) (b:=n+2*η*n) (by nlinarith) 1)) fun t => ?_).trans (by push_cast; /-> ⊢ (↑n + 2 * η * ↑n - -(2 * η * ↑n)) ^ 2 * 1 ≤ (1 + δ) * ↑n ^ 2 -/ linear_combination n^2*h1.le)
    --> t : T2
    --> ⊢ (pb (g * g) ((↑n)⁻¹ • ↑Ee.symm)) (Ep t) ≤ (Set.Icc (fun x => -(2 * η * ↑n)) fun x => ↑n + 2 * η * ↑n).indicator (fun x => 1) t
    unfold Set.indicator; split_ifs with h
    --> h : t ∈ Set.Icc (fun x => -(2 * η * ↑n)) fun x => ↑n + 2 * η * ↑n
    --> ⊢ (pb (g * g) ((↑n)⁻¹ • ↑Ee.symm)) (Ep t) ≤ (fun x => 1) t
    · exact s2.l _
    --> h : t ∉ Set.Icc (fun x => -(2 * η * ↑n)) fun x => ↑n + 2 * η * ↑n
    --> ⊢ (pb (g * g) ((↑n)⁻¹ • ↑Ee.symm)) (Ep t) ≤ 0
    suffices χ ((n:ℝ)⁻¹•t) = 0 by simp [ga,this]
    apply χ.zero_of_le_dist; contrapose! h
    --> h : (dist ((↑n)⁻¹ • t) fun x => 1 / 2) < χ.rOut
    --> ⊢ t ∈ Set.Icc (fun x => -(2 * η * ↑n)) fun x => ↑n + 2 * η * ↑n
    have this (k) := abs_le.1 ((dist_le_pi_dist _ _ k).trans h.le)
    --> this : ∀ (k : Fin 2), -χ.rOut ≤ ((↑n)⁻¹ • t) k - 1 / 2 ∧ ((↑n)⁻¹ • t) k - 1 / 2 ≤ χ.rOut
    simp [χ,-Fin.forall_fin_two] at this
    --> this : ∀ (k : Fin 2), -(2 * η) ≤ (↑n)⁻¹ * t k ∧ (↑n)⁻¹ * t k ≤ 2⁻¹ + 2 * η + 2⁻¹
    constructor <;> intro k <;> obtain ⟨a,b⟩ := this k <;> field_simp at a b <;> dsimp <;> linarith
  --> s : ℝ;  s0 : s > 0;  r : Space
  --> ⊢ UU n s r ≤ Θ / s ^ 2 * (pb (g * g) ((↑n)⁻¹ • ↑Ee.symm)) r + ε * wt s
  by_cases h : ∀ t∈Om n, D≤‖r-Ep t‖
  --> h : ∀ t ∈ Om n, D ≤ ‖r - Ep t‖
  · exact (hD s s0 _ r (mOm n) h).trans (le_add_of_nonneg_left (mul_nonneg (by positivity) (s2.p _)))
  --> h : ¬∀ t ∈ Om n, D ≤ ‖r - Ep t‖
  push Not at h; obtain ⟨t,ht,h⟩ := h
  --> t : T2;  ht : t ∈ Om n;  h : ‖r - Ep t‖ < D
  suffices χ ((n:ℝ)⁻¹•Ee.symm r) = 1 by grw [U2 n s0]; simp [ga,this,wt]; /-> this : ↑χ ((↑n)⁻¹ • Ee.symm r) = 1  ⊢ 0 ≤ ε * ((s ^ 2)⁻¹ + (s ^ 3)⁻¹) -/ positivity
  refine χ.one_of_mem_closedBall ((dist_pi_le_iff χ.rIn_pos.le).2 fun k => abs_le.2 ?_)
  --> k : Fin 2  ⊢ -χ.rIn ≤ ((↑n)⁻¹ • Ee.symm r) k - 1 / 2 ∧ ((↑n)⁻¹ • Ee.symm r) k - 1 / 2 ≤ χ.rIn
  have := abs_le.1 (Ep_lo (Ee.symm r-t) k); have a := ht.1 k; have b := ht.2 k
  --> this : -‖Ep (Ee.symm r - t)‖ ≤ (Ee.symm r - t) k ∧ (Ee.symm r - t) k ≤ ‖Ep (Ee.symm r - t)‖
  --> a : 0 k ≤ t k;  b : t k ≤ (fun x => ↑n) k
  simp [χ] at this a b ⊢; /-> a : 0 ≤ t k;  b : t k ≤ ↑n;  this : t k ≤ Ee.symm r k + ‖r - Ep t‖ ∧ Ee.symm r k ≤ ‖r - Ep t‖ + t k  ⊢ -η ≤ (↑n)⁻¹ * Ee.symm r k ∧ (↑n)⁻¹ * Ee.symm r k ≤ 2⁻¹ + η + 2⁻¹ -/ constructor <;> field_simp <;> linarith
lemma powI {c : ℝ} (h : 0<c) (k : ℕ) : HI (volume.restrict (.Ioi c)) (fun s => 1/s^(k+2)) (1/c^(k+1)/(k+1)) := by
  have l : -((k+2:ℕ):ℝ) < -1 := by norm_num; /-> ⊢ -1 < ↑k -/ linarith [k.cast_nonneg (α:=ℝ)]
  refine (HI.mk (integrableOn_Ioi_rpow_of_lt l h) (integral_Ioi_rpow_of_lt l h)).to (fun s => by rw [rpow_neg_natCast,zpow_neg,zpow_natCast,one_div]) ?_
  --> ⊢ -c ^ (-↑(k + 2) + 1) / (-↑(k + 2) + 1) = 1 / c ^ (k + 1) / (↑k + 1)
  rw [show -((k+2:ℕ):ℝ)+1 = -(k+1:ℕ) by push_cast; ring,rpow_neg h.le,rpow_natCast,neg_div_neg_eq]; /-> ⊢ (c ^ (k + 1))⁻¹ / ↑(k + 1) = 1 / c ^ (k + 1) / (↑k + 1) -/ simp
lemma HI.ext0 {c f a} (h : HI (volume.restrict (.Ioi c)) f a) (c0 : 0≤c) : HP (fun s => if c< s then f s else 0) a := by
  apply HI.ind measurableSet_Ioi
  --> ⊢ HI ((volume.restrict (Set.Ioi 0)).restrict (Set.Ioi c)) f a
  rwa [Measure.restrict_restrict_of_subset (Set.Ioi_subset_Ioi c0)]
lemma HI.cut {c f a} (h : HP f a) (c0 : 0≤c) : HI (volume.restrict (.Ioi c)) f (∫ s in .Ioi c, f s) := hi (IntegrableOn.mono_set h.1 (Set.Ioi_subset_Ioi c0))
lemma gamI {b : ℝ} (h : 0<b) (k : ℕ) : HP (fun s => s^k*exp (-b*s^2)) (b^(-(k+1:ℝ)/2)*(1/2)*Gamma ((k+1)/2)) := by
  have l : (-1:ℝ)<k := by linarith [k.cast_nonneg (α:=ℝ)]
  exact ⟨by simpa using (integrable_rpow_mul_exp_neg_mul_sq h l).restrict,by simpa using integral_rpow_mul_exp_neg_mul_rpow two_pos l h⟩
def ww : Rg Space := mkR (fun r => (1+‖(1/800:ℝ)•r‖^2)^(-2:ℝ)) ((Function.hasTemperateGrowth_one_add_norm_sq_rpow _ _).comp (by fun_prop))
lemma ww_a (r) : ww r = 1/(1+‖r‖^2/640000)^2 := by
  change (1+‖(1/800:ℝ)•r‖^2)^(-2:ℝ) = _
  --> ⊢ (1 + ‖(1 / 800) • r‖ ^ 2) ^ (-2) = 1 / (1 + ‖r‖ ^ 2 / 640000) ^ 2
  norm_num [norm_smul,rpow_neg_ofNat]; field_simp; /-> ⊢ (800 ^ 2 + ‖r‖ ^ 2) ^ 2 * 640000 ^ 2 = 800 ^ 4 * (640000 + ‖r‖ ^ 2) ^ 2 -/ ring
lemma Gw (r) : HP (fun s => (800*s)^3*exp (-640000*s^2)*G (s^2) r) (ww r/1600) :=
  ((gamI (b:=640000+‖r‖^2) (by positivity) 3).mul (800^3)).to (fun s => by rw [G,mul_assoc,← exp_add]; ring_nf) (by norm_num [ww_a,rpow_neg_ofNat]; field_simp; /-> ⊢ 512000000 * 1600 = 640000 ^ 2 * 2 -/ ring)
lemma kinKK {f : Rg (Cf N)} (h : Sz f) : kinetic f = KK f f/2 := by
  have := (HI.all fun i => HI.all fun m => ((h.dp i (e2 m)).l (dp i (e2 m) f)).hv).2
  --> this : ∫ (x : Cf N), ∑ i, ∑ i_1, ((dp i (e2 i_1)) f * (dp i (e2 i_1)) f) x = ∑ i, ∑ i_1, II ((dp i (e2 i_1)) f * (dp i (e2 i_1)) f)
  rw [KK,← this,kinetic,one_div_mul_eq_div]; simp only [sq]; /-> ⊢ (∫ (x : Fin N → Space), ∑ x_1, ∑ x_2, (fderiv ℝ (⇑f) x) (Pi.single x_1 (EuclideanSpace.single x_2 1)) * (fderiv ℝ (⇑f) x) (Pi.single x_1 (EuclideanSpace.single x_2 1))) / 2 = (∫ (x : Cf N), ∑ i, ∑ i_1, ((dp i (e2 i_1)) f * (dp i (e2 i_1)) f) x) / 2 -/ rfl
theorem lower {v u e s0 θ L} (h : Bnd v u e) (ev : ∀ x y, v (x-y) = v (y-x)) (hs : 0< s0) (t0 : 0≤θ) (t1 : θ≤1) (hu : u ≤ cI*Θ/s0)
    (hv : ∀ r≠0, v r ≤ (1-θ)*(∫ s in .Ioi s0, cI*G (s^2) r)+cI*θ*ww r/1600)
    (hL : 2*L < e+u-v 0-cI*(s0+Θ*(1/s0+400*θ))) : Claim L := by
  have c := cI_pos; have th := Θ_pos
  --> c : 0 < cI;  th : 0 < Θ
  let m (s : ℝ) := θ*((800*s)^3*exp (-640000*s^2))
  have m1 (s) (h : 0< s) : m s≤θ := mul_le_of_le_one_right t0 (by
    --> s : ℝ;  h : 0 < s  ⊢ (800 * s) ^ 3 * rexp (-640000 * s ^ 2) ≤ 1
    rw [neg_mul,exp_neg,mul_inv_le_iff₀ (exp_pos _)]; grw [← quadratic_le_exp_of_nonneg (by positivity)]; /-> ⊢ (800 * s) ^ 3 ≤ 1 * (1 + 640000 * s ^ 2 + (640000 * s ^ 2) ^ 2 / 2) -/ nlinarith [sq_nonneg ((800*s)^2-800*s),sq_nonneg s])
  have i2 := (powI hs 0).ext0 hs.le
  --> i2 : HP (fun s => if s0 < s then 1 / s ^ (0 + 2) else 0) (1 / s0 ^ (0 + 1) / (↑0 + 1))
  have j2 := i2.add ((gamI (b:=640000) (by norm_num) 1).mul (θ*800^3))
  --> j2 : HI (volume.restrict (Set.Ioi 0)) (fun x => (if s0 < x then 1 / x ^ (0 + 2) else 0) + θ * 800 ^ 3 * (x ^ 1 * rexp (-640000 * x ^ 2))) (1 / s0 ^ (0 + 1) / (↑0 + 1) + θ * 800 ^ 3 * (640000 ^ (-(↑1 + 1) / 2) * (1 / 2) * Gamma ((↑1 + 1) / 2)))
  obtain ⟨C,hC⟩ : ∃ C, HP _ C := ⟨_,j2.add (((powI hs 1).ext0 hs.le).add ((gamI (b:=640000) (by norm_num) 0).mul (θ*800^3)))⟩
  --> C : ℝ
  --> hC : HP (fun x => (if s0 < x then 1 / x ^ (0 + 2) else 0) + θ * 800 ^ 3 * (x ^ 1 * rexp (-640000 * x ^ 2)) + ((if s0 < x then 1 / x ^ (1 + 2) else 0) + θ * 800 ^ 3 * (x ^ 0 * rexp (-640000 * x ^ 2)))) C
  obtain ⟨ε,e0,e1⟩ := exists_pos_mul_lt (sub_pos.2 hL) (1+3*cI*C)
  --> ε : ℝ;  e0 : 0 < ε
  --> e1 : (1 + 3 * cI * C) * ε < e + u - v 0 - cI * (s0 + Θ * (1 / s0 + 400 * θ)) - 2 * L
  obtain ⟨δ,hδ,d⟩ := ((h ε e0).and eventually_mem_nhdsWithin).exists
  --> δ : ℝ;  hδ : ∀ N > 0, ∀ (b : Rg Space), Adm δ N b → LB (WW N v u b) ((e - u - ε) * ↑N)
  --> d : δ ∈ Set.Ioi 0
  filter_upwards [exb d e0,bulk e0,Filter.eventually_gt_atTop 0] with n ⟨b,ab,hb⟩ bk n1 ψ ⟨sm,cs,an,nf⟩
  --> n : ℕ;  b : Rg Space;  ab : Adm δ (n ^ 2) b
  --> hb : ∀ s > 0, ∀ (r : Space), UU n s r ≤ Θ / s ^ 2 * b r + ε * wt s
  --> bk : ∀ (X : T2 → Space), Measurable X → (∀ t ∈ Om n, ‖X t - Ep t‖ ≤ 400) → ∀ s > 0, ↑n ^ 2 * (Θ / s ^ 2 - ε * wt s) ≤ ∫ (t : T2) in Om n, UU n s (X t)
  --> n1 : 0 < n;  ψ : (Fin (n ^ 2) → Space) → ℝ;  sm : ContDiff ℝ (↑⊤) ψ;  cs : HasCompactSupport ψ
  --> an : ∀ (i j : Fin (n ^ 2)), i ≠ j → (↑i < n ^ 2 / 2 ↔ ↑j < n ^ 2 / 2) → ∀ (x : Fin (n ^ 2) → Space), ψ (x ∘ ⇑(Equiv.swap i j)) = -ψ x
  --> nf : ∫ (x : Fin (n ^ 2) → Space), ψ x ^ 2 = 1  ⊢ ↑n ^ 2 * L ≤ energy (coulomb n) ψ
  obtain ⟨f,rfl⟩ : ∃ f : Rg (Cf (n^2)), ⇑f=ψ := ⟨mkR ψ (cs.hasTemperateGrowth sm),rfl⟩
  --> ⊢ ↑n ^ 2 * L ≤ energy (coulomb n) ⇑f
  have sf := Sz.of cs
  --> sf : Sz f
  replace nf : II (f*f)=1 := by rw [(sf.l _).eq,← nf]; /-> ⊢ ∫ (x : Fin (n ^ 2) → Space), (f * f) x = ∫ (x : Fin (n ^ 2) → Space), f x ^ 2 -/ simp [sq]
  have A := hδ _ (by positivity) b ab f ⟨sf,an⟩ nf
  --> A : (e - u - ε) * ↑(n ^ 2) ≤ QQ (WW (n ^ 2) v u b) f f
  have B := (((sf.l f).l (WW _ v u b)).hv.add ((sf.l f).hv.mul (n^2*(2*L-e+u+ε)))).ae ((hi (coulI n (f*f).cont cs.mul_left)).mul 2) (by
    --> ⊢ ∀ᵐ (x : Cf (n ^ 2)), (WW (n ^ 2) v u b * (f * f)) x + ↑n ^ 2 * (2 * L - e + u + ε) * (f * f) x ≤ 2 * (coulomb n x * (f * f) x)
    filter_upwards [ae_inj] with x hx
    --> x : Cf (n ^ 2);  hx : Function.Injective x
    have ne (i j) (m : j∈Iio i) := sub_ne_zero.2 (hx.ne (mem_Iio.1 m).ne')
    --> ne : ∀ (i j : Fin (n ^ 2)), j ∈ Iio i → x i - x j ≠ 0
    have p := HI.all fun i => HI.sum _ fun j m => ((((Grep (ne i j m)).cut hs.le).ext0 hs.le).mul (1-θ)).add ((Gw (x i-x j)).mul (cI*θ))
    --> p : HI (volume.restrict (Set.Ioi 0)) (fun x_1 => ∑ i, ∑ i_1 < i, (((1 - θ) * if s0 < x_1 then cI * G (x_1 ^ 2) (x i - x i_1) else 0) + cI * θ * ((800 * x_1) ^ 3 * rexp (-640000 * x_1 ^ 2) * G (x_1 ^ 2) (x i - x i_1)))) (∑ i, ∑ i_1 < i, (((1 - θ) * ∫ (s : ℝ) in Set.Ioi s0, cI * G (s ^ 2) (x i - x i_1)) + cI * θ * (ww (x i - x i_1) / 1600)))
    have pv := sum_le_sum (s:=univ) fun i _ => sum_le_sum fun j m => hv _ (ne i j m)
    --> pv : ∑ i, ∑ i_1 < i, v (x i - x i_1) ≤ ∑ i, ∑ i_1 < i, (((1 - θ) * ∫ (s : ℝ) in Set.Ioi s0, cI * G (s ^ 2) (x i - x i_1)) + cI * θ * ww (x i - x i_1) / 1600)
    have sb : 0 ≤ n^2-∑ i, b (x i) := by simpa using sum_le_sum (s:=univ) fun i _ => ab.1.l (x i)
    have := ((p.add (i2.mul (cI*Θ*(n^2-∑ i, b (x i))))).sub ((((j2.mul Θ).add (hC.mul (3*ε))).add (HI.ioi 0 s0 1 0 hs.le le_rfl)).mul (cI*n^2/2))).on (Jrep n hx) measurableSet_Ioi (fun s (h : 0< s) => by
      --> s : ℝ;  h : 0 < s  ⊢ (long)
      have a := sum_le_sum (s:=univ) fun i _ => hb s h (x i)
      --> a : ∑ i, UU n s (x i) ≤ ∑ i, (Θ / s ^ 2 * b (x i) + ε * wt s)  ⊢ (long)
      simp [sum_add_distrib,← mul_sum] at a
      --> a : ∑ i, UU n s (x i) ≤ Θ / s ^ 2 * ∑ i, b (x i) + ↑n ^ 2 * (ε * wt s)  ⊢ (long)
      have a' := bk Ep Ep.measurable (by simp) s h
      --> a' : ↑n ^ 2 * (Θ / s ^ 2 - ε * wt s) ≤ ∫ (t : T2) in Om n, UU n s (Ep t)  ⊢ (long)
      have j : PP s x+Θ/s^2*(n^2-∑ i, b (x i))-n^2/2*(Θ/s^2+3*ε*wt s) ≤ JJ n s x := by unfold JJ BB; /-> ⊢ … ≤ PP s x - ∑ i, UU n s (x i) + (∫ (t : T2) in Om n, UU n s (Ep t)) / 2 -/ linarith
      have P := PP0 s x
      --> P : 0 ≤ PP s x  ⊢ (long)
      have q : m s*(Θ/s^2+3*ε*wt s) = θ*800^3*exp (-640000*s^2)*(Θ*s+3*ε*(s+1)) := by unfold m wt; /-> ⊢ θ * ((800 * s) ^ 3 * rexp (-640000 * s ^ 2)) * (Θ / s ^ 2 + 3 * ε * (1 / s ^ 2 + 1 / s ^ 3)) = … -/ field_simp
      have m0 : 0≤ m s := by positivity
      rcases lt_or_ge s0 s with l|l
      --> l : s0 < s  ⊢ (long)
      · simp only [l,if_true,Set.indicator,Set.mem_Ioc,l.not_ge,and_false,if_false,sum_add_distrib,← mul_sum,← PP.eq_1]
        --> ⊢ (1 - θ) * (cI * PP s x) + cI * θ * ((800 * s) ^ 3 * rexp (-640000 * s ^ 2) * PP s x) + cI * Θ * (↑n ^ 2 - ∑ i, b (x i)) * (1 / s ^ (0 + 2)) - cI * ↑n ^ 2 / 2 * (Θ * (1 / s ^ (0 + 2) + θ * 800 ^ 3 * (s ^ 1 * rexp (-640000 * s ^ 2))) + 3 * ε * (1 / s ^ (0 + 2) + θ * 800 ^ 3 * (s ^ 1 * rexp (-640000 * s ^ 2)) + (1 / s ^ (1 + 2) + θ * 800 ^ 3 * (s ^ 0 * rexp (-640000 * s ^ 2)))) + 0) ≤ cI * JJ n s x
        have z : 0 ≤ m s*(Θ/s^2+3*ε*wt s) := by unfold wt; /-> ⊢ 0 ≤ m s * (Θ / s ^ 2 + 3 * ε * (1 / s ^ 2 + 1 / s ^ 3)) -/ positivity
        rw [q] at z; have := m1 s h; unfold wt at j; unfold m at this
        --> j : … - ↑n ^ 2 / 2 * (Θ / s ^ 2 + 3 * ε * (1 / s ^ 2 + 1 / s ^ 3)) ≤ JJ n s x
        --> z : 0 ≤ θ * 800 ^ 3 * rexp (-640000 * s ^ 2) * (Θ * s + 3 * ε * (s + 1))
        --> this : θ * ((800 * s) ^ 3 * rexp (-640000 * s ^ 2)) ≤ θ
        linear_combination cI*j+cI*PP s x*this+cI*n^2/2*z
      --> l : s ≤ s0  ⊢ (long)
      · simp only [l,l.not_gt,if_true,Set.indicator,Set.mem_Ioc,h,and_true,if_false,mul_zero,zero_add,← mul_sum,← PP.eq_1]
        --> ⊢ cI * θ * ((800 * s) ^ 3 * rexp (-640000 * s ^ 2) * PP s x) + 0 - cI * ↑n ^ 2 / 2 * (Θ * (θ * 800 ^ 3 * (s ^ 1 * rexp (-640000 * s ^ 2))) + 3 * ε * (θ * 800 ^ 3 * (s ^ 1 * rexp (-640000 * s ^ 2)) + θ * 800 ^ 3 * (s ^ 0 * rexp (-640000 * s ^ 2))) + (1 + 0 * s)) ≤ cI * JJ n s x
        have := mul_le_mul_of_nonneg_left (Jpos n h x) (sub_nonneg.2 ((m1 s h).trans t1))
        --> this : (1 - m s) * -(↑(n ^ 2) / 2) ≤ (1 - m s) * JJ n s x
        push_cast at this
        --> this : (1 - m s) * -(↑n ^ 2 / 2) ≤ (1 - m s) * JJ n s x
        linear_combination (norm := (simp only [m]; ring_nf; rfl)) cI*(this+m s*j+n^2/2*q+m s*Θ/s^2*sb+n^2/2*m0))
    --> this : ∑ i, ∑ i_1 < i, (((1 - θ) * ∫ (s : ℝ) in Set.Ioi s0, cI * G (s ^ 2) (x i - x i_1)) + cI * θ * (ww (x i - x i_1) / 1600)) + cI * Θ * (↑n ^ 2 - ∑ i, b (x i)) * (1 / s0 ^ (0 + 1) / (↑0 + 1)) - cI * ↑n ^ 2 / 2 * (Θ * (1 / s0 ^ (0 + 1) / (↑0 + 1) + θ * 800 ^ 3 * (640000 ^ (-(↑1 + 1) / 2) * (1 / 2) * Gamma ((↑1 + 1) / 2))) + 3 * ε * C + (1 * (s0 - 0) + 0 * (s0 ^ 2 - 0 ^ 2) / 2)) ≤ coulomb n x
    norm_num [rpow_neg_one] at this
    --> this : … + cI * Θ * (↑n ^ 2 - ∑ i, b (x i)) * s0⁻¹ ≤ coulomb n x + cI * ↑n ^ 2 / 2 * (Θ * (s0⁻¹ + θ * 512000000 * (1 / 1280000)) + 3 * ε * C + s0)
    simp only [mul_div_assoc] at pv
    --> pv : ∑ i, ∑ i_1 < i, v (x i - x i_1) ≤ ∑ x_1, ∑ x_2 < x_1, (((1 - θ) * ∫ (s : ℝ) in Set.Ioi s0, cI * G (s ^ 2) (x x_1 - x x_2)) + cI * θ * (ww (x x_1 - x x_2) / 1600))
    simp only [Rg.mul_a,WW_a]; rw [pairs _ fun _ _ => ev _ _]; simp
    --> ⊢ (2 * ∑ i, ∑ j < i, v (x i - x j) + ↑n ^ 2 * v 0 - 2 * u * ∑ i, b (x i)) * (f x * f x) + ↑n ^ 2 * (2 * L - e + u + ε) * (f x * f x) ≤ 2 * (coulomb n x * (f x * f x))
    linear_combination f x^2*(2*this+2*pv+2*(n^2-∑ i, b (x i))*hu+n^2*e1.le))
  --> B : II (WW (n ^ 2) v u b * (f * f)) + ↑n ^ 2 * (2 * L - e + u + ε) * II (f * f) ≤ 2 * ∫ (x : Fin (n ^ 2) → Space), coulomb n x * (f * f) x
  rw [energy,kinKK sf]; rw [nf] at B; simp only [Rg.mul_a,← sq (f _)] at B
  --> B : II (WW (n ^ 2) v u b * (f * f)) + ↑n ^ 2 * (2 * L - e + u + ε) * 1 ≤ 2 * ∫ (x : Fin (n ^ 2) → Space), coulomb n x * f x ^ 2
  --> ⊢ ↑n ^ 2 * L ≤ KK f f / 2 + ∫ (x : Fin (n ^ 2) → Space), coulomb n x * f x ^ 2
  unfold QQ at A; push_cast at A; /-> A : (e - u - ε) * ↑n ^ 2 ≤ KK f f + II (WW (n ^ 2) v u b * (f * f)) -/ linarith
end
end
section
open MeasureTheory Real Finset Topology
noncomputable section
lemma exp_tay (p : ℕ) {x : ℝ} (h : 0≤x) : |exp (-x)-∑ i∈range p, (-x)^i/i.factorial| ≤ x^p/p.factorial := …  -- left out, as it's proved elsewhere
section
variable (n : ℕ) (a c : ℕ → ℝ)
def gs (s : ℝ) := ∑ j∈range n, c j*exp (-a j*s)
def TT (s h : ℝ) (p : ℕ) := ∑ j∈range n, c j*(exp (-a j*s)*(-a j*h)^p/p.factorial)
def RR (s h : ℝ) (p : ℕ) := ∑ j∈range n, |c j*(exp (-a j*s)*(-a j*h)^p/p.factorial)|
def plb (P : ℕ) (T : ℕ → ℝ) := T 0-∑ p∈range P, |T (p+1)|
def lb1 (s t : ℝ) (P : ℕ) := plb P (fun p => (∑ j∈range n, c j*(-a j)^p*(1/p.factorial)*exp (-a j*s))*(t-s)^p)-(∑ j∈range n, |c j*(-a j)^(P+1)*(1/(P+1).factorial)*exp (-a j*s)|)*|(t-s)^(P+1)|
def lb3 (c : ℕ → ℕ → ℝ) (s t : ℝ) (P : ℕ) :=
  let T (d p : ℕ) := if p<P+1 then TT n a (c d) s (t-s) p else 0
  plb (P+2) (fun p => T 0 p+s*T 1 p+s^2*T 2 p+(if p<1 then 0 else (t-s)*(T 1 (p-1)+2*s*T 2 (p-1)))+(if p<2 then 0 else (t-s)^2*T 2 (p-2)))-∑ d∈range 3, t^d*RR n a (c d) s (t-s) (P+1)
def GH (k : Space) := ∑ j∈range n, c j*Gh (a j) k
variable {n a c}
lemma plb_le (P T) {τ : ℝ} (h : 0≤τ) (l : τ≤1) : plb P T ≤ ∑ p∈range (P+1), T p*τ^p := by
  rw [sum_range_succ',plb,sub_eq_neg_add,← sum_neg_distrib]; simp only [pow_zero,mul_one]; gcongr with p
  --> p : ℕ;  a✝ : p ∈ range P  ⊢ -|T (p + 1)| ≤ T (p + 1) * τ ^ (p + 1)
  nlinarith [neg_abs_le (T (p+1)),abs_nonneg (T (p+1)),pow_nonneg h (p+1),pow_le_one₀ (n:=p+1) h l]
lemma tay (ha : ∀ j<n, 0≤a j) {s t x : ℝ} (hx : x∈Set.Icc s t) : ∃ τ, 0≤τ ∧ τ≤1 ∧ x=s+(t-s)*τ ∧ ∀ c P, ∑ p∈range P, TT n a c s (t-s) p*τ^p-RR n a c s (t-s) P ≤ gs n a c x := by
  have h := sub_nonneg.2 (hx.1.trans hx.2)
  --> h : 0 ≤ t - s
  rw [← segment_eq_Icc (by linarith),segment_eq_image'] at hx
  --> hx : x ∈ (fun θ => s + θ • (t - s)) '' Set.Icc 0 1
  obtain ⟨τ,⟨p,q⟩,rfl⟩ := hx
  --> τ : ℝ;  p : 0 ≤ τ;  q : τ ≤ 1
  --> ⊢ ∃ τ_1, 0 ≤ τ_1 ∧ τ_1 ≤ 1 ∧ (fun θ => s + θ • (t - s)) τ = s + (t - s) * τ_1 ∧ ∀ (c : ℕ → ℝ) (P : ℕ), ∑ p ∈ range P, TT n a c s (t - s) p * τ_1 ^ p - RR n a c s (t - s) P ≤ gs n a c ((fun θ => s + θ • (t - s)) τ)
  refine ⟨τ,p,q,by simp [mul_comm],fun c P => ?_⟩
  --> c : ℕ → ℝ;  P : ℕ
  --> ⊢ ∑ p ∈ range P, TT n a c s (t - s) p * τ ^ p - RR n a c s (t - s) P ≤ gs n a c ((fun θ => s + θ • (t - s)) τ)
  generalize t-s=d at *
  --> d : ℝ;  h : 0 ≤ d
  --> ⊢ ∑ p ∈ range P, TT n a c s d p * τ ^ p - RR n a c s d P ≤ gs n a c ((fun θ => s + θ • d) τ)
  simp only [TT,RR,gs,sum_mul]; rw [sum_comm,← sum_sub_distrib]; gcongr with j m
  --> j : ℕ;  m : j ∈ range n
  --> ⊢ ∑ x ∈ range P, c j * (rexp (-a j * s) * (-a j * d) ^ x / ↑x.factorial) * τ ^ x - |c j * (rexp (-a j * s) * (-a j * d) ^ P / ↑P.factorial)| ≤ c j * rexp (-a j * (s + τ • d))
  have a0 := ha j (mem_range.1 m)
  --> a0 : 0 ≤ a j
  have e : |c j*exp (-a j*s)*(exp (-(a j*d*τ))-∑ i∈range P, (-(a j*d*τ))^i/i.factorial)| ≤ |c j*(exp (-a j*s)*(-a j*d)^P/P.factorial)| := by
    grw [abs_mul,exp_tay P (by positivity),q]; simp [abs_div,abs_of_nonneg a0,abs_of_nonneg h]; ring_nf; /-> ⊢ |c j| * a j ^ P * rexp (-(a j * s)) * d ^ P * (↑P.factorial)⁻¹ ≤ |c j| * a j ^ P * rexp (-(a j * s)) * d ^ P * (↑P.factorial)⁻¹ -/ rfl
  rw [mul_sub,mul_assoc,← exp_add,mul_sum] at e
  --> e : |c j * rexp (-a j * s + -(a j * d * τ)) - ∑ i ∈ range P, c j * rexp (-a j * s) * ((-(a j * d * τ)) ^ i / ↑i.factorial)| ≤ …
  have e := (abs_le.1 e).1
  --> e : -… ≤ c j * rexp (-a j * s + -(a j * d * τ)) - ∑ i ∈ range P, c j * rexp (-a j * s) * ((-(a j * d * τ)) ^ i / ↑i.factorial)
  simp only [smul_eq_mul]; ring_nf at e ⊢; linarith
lemma lb1_le (ha : ∀ j<n, 0≤a j) {s t x : ℝ} (hx : x∈Set.Icc s t) (P) : lb1 n a c s t P ≤ gs n a c x := by
  obtain ⟨τ,p,q,-,h⟩ := tay ha hx
  --> τ : ℝ;  p : 0 ≤ τ;  q : τ ≤ 1
  --> h : ∀ (c : ℕ → ℝ) (P : ℕ), ∑ p ∈ range P, TT n a c s (t - s) p * τ ^ p - RR n a c s (t - s) P ≤ gs n a c x
  grw [← h c (P+1),← plb_le _ _ p q]
  --> ⊢ lb1 n a c s t P ≤ plb P (TT n a c s (t - s)) - RR n a c s (t - s) (P + 1)
  unfold lb1 TT RR; simp only [sum_mul,← abs_mul,mul_pow]; apply le_of_eq; congr 1
  --> ⊢ (plb P fun p => ∑ i ∈ range n, c i * (-a i) ^ p * (1 / ↑p.factorial) * rexp (-a i * s) * (t - s) ^ p) = plb P fun p => ∑ x ∈ range n, c x * (rexp (-a x * s) * ((-a x) ^ p * (t - s) ^ p) / ↑p.factorial)
  · congr! 3; /-> a✝ : x✝ ∈ range n  ⊢ c x✝ * (-a x✝) ^ x✝¹ * (1 / ↑x✝¹.factorial) * rexp (-a x✝ * s) * (t - s) ^ x✝¹ = c x✝ * (rexp (-a x✝ * s) * ((-a x✝) ^ x✝¹ * (t - s) ^ x✝¹) / ↑x✝¹.factorial) -/ ring
  --> ⊢ ∑ x ∈ range n, |c x * (-a x) ^ (P + 1) * (1 / ↑(P + 1).factorial) * rexp (-a x * s) * (t - s) ^ (P + 1)| = ∑ x ∈ range n, |c x * (rexp (-a x * s) * ((-a x) ^ (P + 1) * (t - s) ^ (P + 1)) / ↑(P + 1).factorial)|
  · congr! 2; /-> a✝ : x✝ ∈ range n  ⊢ c x✝ * (-a x✝) ^ (P + 1) * (1 / ↑(P + 1).factorial) * rexp (-a x✝ * s) * (t - s) ^ (P + 1) = c x✝ * (rexp (-a x✝ * s) * ((-a x✝) ^ (P + 1) * (t - s) ^ (P + 1)) / ↑(P + 1).factorial) -/ ring
lemma lb3_le (ha : ∀ j<n, 0≤a j) (c) {s t x : ℝ} (hx : x∈Set.Icc s t) (x0 : 0≤x) (P) : lb3 n a c s t P ≤ ∑ d∈range 3, x^d*gs n a (c d) x := by
  obtain ⟨τ,p,q,e,h⟩ := tay ha hx
  --> τ : ℝ;  p : 0 ≤ τ;  q : τ ≤ 1;  e : x = s + (t - s) * τ
  --> h : ∀ (c : ℕ → ℝ) (P : ℕ), ∑ p ∈ range P, TT n a c s (t - s) p * τ ^ p - RR n a c s (t - s) P ≤ gs n a c x
  unfold lb3; extract_lets T
  --> T : ℕ → ℕ → ℝ
  --> ⊢ (plb (P + 2) fun p => (T 0 p + s * T 1 p + s ^ 2 * T 2 p + if p < 1 then 0 else (t - s) * (T 1 (p - 1) + 2 * s * T 2 (p - 1))) + if p < 2 then 0 else (t - s) ^ 2 * T 2 (p - 2)) - ∑ d ∈ range 3, t ^ d * RR n a (c d) s (t - s) (P + 1) ≤ …
  grw [plb_le _ _ p q]
  --> ⊢ ∑ p ∈ range (P + 2 + 1), (… + …) * τ ^ p - … ≤ …
  have z (d k) : ∑ p∈range (P+1+k), T d p*τ^p = ∑ p∈range (P+1), TT n a (c d) s (t-s) p*τ^p := by
    rw [sum_range_add]; simp only [T,(Nat.le_add_right (P+1) _).not_gt,if_false,zero_mul,sum_const_zero,add_zero]; /-> ⊢ ∑ x ∈ range (P + 1), (if x < P + 1 then TT n a (c d) s (t - s) x else 0) * τ ^ x = … -/ exact sum_congr rfl fun p m => by rw [if_pos (mem_range.1 m)]
  have sh (f : ℕ → ℝ) (k m : ℕ) (hk : k+m=P+2+1) : ∑ p∈range (P+2+1), (if p<k then 0 else f (p-k))*τ^p = τ^k*∑ p∈range m, f p*τ^p := by
    rw [← hk,sum_range_add,sum_eq_zero fun p m => by simp [mem_range.1 m]]; /-> ⊢ 0 + ∑ x ∈ range m, (if k + x < k then 0 else f (k + x - k)) * τ ^ (k + x) = τ ^ k * ∑ p ∈ range m, f p * τ ^ p -/ simp [mul_sum,pow_add,mul_left_comm]
  simp only [add_mul,sum_add_distrib]
  --> ⊢ ∑ x ∈ range (P + 2 + 1), T 0 x * τ ^ x + ∑ x ∈ range (P + 2 + 1), s * T 1 x * τ ^ x + ∑ x ∈ range (P + 2 + 1), s ^ 2 * T 2 x * τ ^ x + ∑ x ∈ range (P + 2 + 1), (if x < 1 then 0 else (t - s) * (T 1 (x - 1) + 2 * s * T 2 (x - 1))) * τ ^ x + ∑ x ∈ range (P + 2 + 1), (if x < 2 then 0 else (t - s) ^ 2 * T 2 (x - 2)) * τ ^ x - … ≤ …
  rw [sh (fun p => (t-s)*(T 1 p+2*s*T 2 p)) 1 (P+1+1) (by omega),sh (fun p => (t-s)^2*T 2 p) 2 (P+1+0) (by omega)]
  --> ⊢ … + τ ^ 1 * ∑ p ∈ range (P + 1 + 1), (t - s) * (T 1 p + 2 * s * T 2 p) * τ ^ p + τ ^ 2 * ∑ p ∈ range (P + 1 + 0), (t - s) ^ 2 * T 2 p * τ ^ p - … ≤ …
  simp only [mul_assoc,add_mul,sum_add_distrib,← mul_sum,z _ 2,z _ 1,z _ 0]
  --> ⊢ ∑ p ∈ range (P + 1), TT n a (c 0) s (t - s) p * τ ^ p + s * ∑ p ∈ range (P + 1), TT n a (c 1) s (t - s) p * τ ^ p + s ^ 2 * ∑ p ∈ range (P + 1), TT n a (c 2) s (t - s) p * τ ^ p + τ ^ 1 * ((t - s) * (∑ p ∈ range (P + 1), TT n a (c 1) s (t - s) p * τ ^ p + 2 * (s * ∑ p ∈ range (P + 1), TT n a (c 2) s (t - s) p * τ ^ p))) + τ ^ 2 * ((t - s) ^ 2 * ∑ p ∈ range (P + 1), TT n a (c 2) s (t - s) p * τ ^ p) - … ≤ …
  refine le_trans ?_ (sum_le_sum (f:=fun d => x^d*(∑ p∈range (P+1), TT n a (c d) s (t-s) p*τ^p)-t^d*RR n a (c d) s (t-s) (P+1)) fun d _ => ?_)
  --> ⊢ … ≤ ∑ i ∈ range 3, (x ^ i * ∑ p ∈ range (P + 1), TT n a (c i) s (t - s) p * τ ^ p - t ^ i * RR n a (c i) s (t - s) (P + 1))
  · simp only [sum_range_succ _ 2,sum_range_succ _ 1,sum_range_one,e]; linarith
  --> d : ℕ;  x✝ : d ∈ range 3
  --> ⊢ x ^ d * ∑ p ∈ range (P + 1), TT n a (c d) s (t - s) p * τ ^ p - … ≤ x ^ d * gs n a (c d) x
  grw [← h _ (P+1)]; rw [mul_sub]; gcongr; /-> ⊢ 0 ≤ RR n a (c d) s (t - s) (P + 1) -/ exacts [by unfold RR; positivity,hx.2]
lemma cover {g : ℕ → ℝ} (z : g 0=0) (n) {x} (h : 0≤x) : g n≤x ∨ ∃ i<n, x∈Set.Icc (g i) (g (i+1)) := by
  induction n with
  --> ⊢ g 0 ≤ x ∨ ∃ i < 0, x ∈ Set.Icc (g i) (g (i + 1))
  | zero => simp [z,h]
  | succ n ih =>
    --> ih : g n ≤ x ∨ ∃ i < n, x ∈ Set.Icc (g i) (g (i + 1))
    --> ⊢ g (n + 1) ≤ x ∨ ∃ i < n + 1, x ∈ Set.Icc (g i) (g (i + 1))
    rcases ih with h|⟨i,l,h⟩
    --> h : g n ≤ x
    · exact (le_total _ _).imp id fun k => ⟨n,by omega,h,k⟩
    --> i : ℕ;  l : i < n;  h : x ∈ Set.Icc (g i) (g (i + 1))
    · exact .inr ⟨i,by omega,h⟩
def Wf (s : ℝ) := 1/(1+s/640000)^2
lemma Wf_anti {s t} (h : 0≤ s) (l : s≤t) : Wf t≤Wf s := by unfold Wf; /-> ⊢ 1 / (1 + t / 640000) ^ 2 ≤ 1 / (1 + s / 640000) ^ 2 -/ gcongr
lemma gtail {S x ε : ℝ} (ha : ∀ j<n, 4≤a j*S) (S0 : 0<S) (h : S≤x) (c : ℕ → ℕ → ℝ) {D} (hD : D≤3) (e0 : 0≤ε)
    (l : ∑ d∈range D, S^d*∑ j∈range n, |c d j| *exp (-a j*S) ≤ ε*Wf S) : -ε*Wf x ≤ ∑ d∈range D, x^d*gs n a (c d) x := by
  obtain ⟨t,t1,rfl⟩ : ∃ t, 1≤t ∧ x=S*t := ⟨x/S,(one_le_div S0).2 h,by field_simp⟩
  --> ⊢ -ε * Wf (S * t) ≤ ∑ d ∈ range D, (S * t) ^ d * gs n a (c d) (S * t)
  have w : Wf S/t^2 ≤ Wf (S*t) := by unfold Wf; rw [div_div,← mul_pow]; gcongr; /-> ⊢ 1 + S * t / 640000 ≤ (1 + S / 640000) * t -/ linarith
  rw [neg_mul]; apply neg_le_of_abs_le
  --> ⊢ |∑ d ∈ range D, (S * t) ^ d * gs n a (c d) (S * t)| ≤ ε * Wf (S * t)
  grw [← w,← mul_div_assoc,← l,abs_sum_le_sum_abs,sum_div]; gcongr with d hd
  --> d : ℕ;  hd : d ∈ range D
  --> ⊢ |(S * t) ^ d * gs n a (c d) (S * t)| ≤ (S ^ d * ∑ j ∈ range n, |c d j| * rexp (-a j * S)) / t ^ 2
  grw [abs_mul,gs,abs_sum_le_sum_abs]; simp only [mul_sum,sum_div]; gcongr 1 with j hj
  --> j : ℕ;  hj : j ∈ range n
  --> ⊢ |(S * t) ^ d| * |c d j * rexp (-a j * (S * t))| ≤ S ^ d * (|c d j| * rexp (-a j * S)) / t ^ 2
  have : exp (-a j*(S*t)) ≤ exp (-a j*S)/t^(d+2) := by
    have : t^(d+2) ≤ exp (t-1)^4 := by grw [← show t≤exp (t-1) by linarith [add_one_le_exp (t-1)]]; /-> ⊢ t ^ (d + 2) ≤ t ^ 4 -/ exact pow_le_pow_right₀ t1 (by grind)
    grw [this]; rw [← exp_nat_mul,← exp_sub,exp_le_exp]; push_cast; /-> ⊢ -a j * (S * t) ≤ -a j * S - 4 * (t - 1) -/ nlinarith [ha j (mem_range.1 hj)]
  grw [abs_mul,abs_exp,this]; rw [abs_of_nonneg (by positivity)]; apply le_of_eq; field_simp; /-> ⊢ t ^ 2 * (S * t) ^ d * |c d j| = |c d j| * t ^ (d + 2) * S ^ d -/ ring
lemma ktail {S x : ℝ} (ha : ∀ j<n, a n≤a j) (h : S≤x) (l : ∑ j∈range n, |c j*exp (-a j*S)| ≤ c n*exp (-a n*S)) : 0≤gs (n+1) a c x := by
  have e (j) : c j*exp (-a j*x) = c j*exp (-a j*S)*exp (-a j*(x-S)) := by rw [mul_assoc,← exp_add]; /-> ⊢ c j * rexp (-a j * x) = c j * rexp (-a j * S + -a j * (x - S)) -/ ring_nf
  rw [gs,sum_range_succ]; simp only [e]; grw [← l]; rw [sum_mul,← sum_add_distrib]
  --> ⊢ 0 ≤ ∑ x_1 ∈ range n, (c x_1 * rexp (-a x_1 * S) * rexp (-a x_1 * (x - S)) + |c x_1 * rexp (-a x_1 * S)| * rexp (-a n * (x - S)))
  refine sum_nonneg fun j m => ?_
  --> j : ℕ;  m : j ∈ range n
  --> ⊢ 0 ≤ c j * rexp (-a j * S) * rexp (-a j * (x - S)) + |c j * rexp (-a j * S)| * rexp (-a n * (x - S))
  have := sub_nonneg.2 h
  --> this : 0 ≤ x - S
  have : exp (-a j*(x-S)) ≤ exp (-a n*(x-S)) := by gcongr; /-> ⊢ a n ≤ a j -/ exact ha j (mem_range.1 m)
  grw [← this]; rw [← add_mul]; /-> ⊢ 0 ≤ (c j * rexp (-a j * S) + |c j * rexp (-a j * S)|) * rexp (-a j * (x - S)) -/ exact mul_nonneg (add_abs_nonneg _) (exp_pos _).le
lemma cone {A Γ : ℝ → ℝ} {g : ℕ → ℝ} (z : g 0=0) (p : ∀ s, 0≤ s → 0≤Γ s)
    (h : ∀ i<n, g i<g (i+1) ∧ 0<a i ∧ 0<c i ∧ ∀ s∈Set.Icc (g i) (g (i+1)), a i≤A s ∧ c i≤Γ s) :
    0≤g n ∧ ∃ β O, HP β (∑ i∈range n, a i*exp (log (c i/(4*a i))/3)^2*(g (i+1)^2-g i^2)/2) ∧ (∀ s>g n, β s=0) ∧ ∀ s, 0≤ s → ∃ ω, 0≤ω ∧ ω≤O ∧ β s≤A s*ω^2*s ∧ 4*A s*ω^3≤Γ s := by
  induction n with
  --> h : ∀ i < 0, g i < g (i + 1) ∧ 0 < a i ∧ 0 < c i ∧ ∀ s ∈ Set.Icc (g i) (g (i + 1)), a i ≤ A s ∧ c i ≤ Γ s
  --> ⊢ 0 ≤ g 0 ∧ ∃ β O, HP β (∑ i ∈ range 0, …) ∧ (∀ s > g 0, β s = 0) ∧ …
  | zero => exact ⟨z.ge,fun _ => 0,0,⟨by simp,by simp⟩,by simp,fun s h => ⟨0,by simp [p s h]⟩⟩
  | succ n ih =>
    --> ih : (∀ i < n, g i < g (i + 1) ∧ 0 < a i ∧ 0 < c i ∧ ∀ s ∈ Set.Icc (g i) (g (i + 1)), a i ≤ A s ∧ c i ≤ Γ s) → 0 ≤ g n ∧ ∃ β O, HP β (∑ i ∈ range n, a i * rexp (log (c i / (4 * a i)) / 3) ^ 2 * (g (i + 1) ^ 2 - g i ^ 2) / 2) ∧ (∀ s > g n, β s = 0) ∧ ∀ (s : ℝ), 0 ≤ s → ∃ ω, 0 ≤ ω ∧ ω ≤ O ∧ β s ≤ A s * ω ^ 2 * s ∧ 4 * A s * ω ^ 3 ≤ Γ s
    --> h : ∀ i < n + 1, g i < g (i + 1) ∧ 0 < a i ∧ 0 < c i ∧ ∀ s ∈ Set.Icc (g i) (g (i + 1)), a i ≤ A s ∧ c i ≤ Γ s
    --> ⊢ 0 ≤ g (n + 1) ∧ ∃ β O, HP β (∑ i ∈ range (n + 1), …) ∧ (∀ s > g (n + 1), β s = 0) ∧ …
    obtain ⟨g0,β,O,i,z,k⟩ := ih fun i l => h i (by omega)
    --> g0 : 0 ≤ g n;  β : ℝ → ℝ;  O : ℝ
    --> i : HP β (∑ i ∈ range n, a i * rexp (log (c i / (4 * a i)) / 3) ^ 2 * (g (i + 1) ^ 2 - g i ^ 2) / 2)
    --> z : ∀ s > g n, β s = 0
    --> k : ∀ (s : ℝ), 0 ≤ s → ∃ ω, 0 ≤ ω ∧ ω ≤ O ∧ β s ≤ A s * ω ^ 2 * s ∧ 4 * A s * ω ^ 3 ≤ Γ s
    obtain ⟨l,a0,c0,h⟩ := h n (by omega)
    --> l : g n < g (n + 1);  a0 : 0 < a n;  c0 : 0 < c n
    --> h : ∀ s ∈ Set.Icc (g n) (g (n + 1)), a n ≤ A s ∧ c n ≤ Γ s
    rw [sum_range_succ]
    --> ⊢ 0 ≤ g (n + 1) ∧ ∃ β O, HP β (∑ x ∈ range n, a x * rexp (log (c x / (4 * a x)) / 3) ^ 2 * (g (x + 1) ^ 2 - g x ^ 2) / 2 + a n * rexp (log (c n / (4 * a n)) / 3) ^ 2 * (g (n + 1) ^ 2 - g n ^ 2) / 2) ∧ …
    set w := exp (log (c n/(4*a n))/3) with hw
    --> ⊢ 0 ≤ g (n + 1) ∧ ∃ β O, HP β (… + a n * w ^ 2 * (g (n + 1) ^ 2 - g n ^ 2) / 2) ∧ …
    have w0 : 0<w := exp_pos _
    have w3 : 4*a n*w^3=c n := by rw [hw,← exp_nat_mul]; push_cast; rw [mul_div_cancel₀ _ (by simp),exp_log (by positivity)]; /-> ⊢ 4 * a n * (c n / (4 * a n)) = c n -/ field_simp
    refine ⟨by linarith,_,max O w,(i.add (HI.ioi _ _ 0 (a n*w^2) l.le g0)).to (fun _ => rfl) (by ring),fun s h => by simp [z s (l.trans h),not_le.2 h],fun s s0 => ?_⟩
    --> s : ℝ;  s0 : 0 ≤ s
    --> ⊢ ∃ ω, 0 ≤ ω ∧ ω ≤ max O w ∧ β s + (Set.Ioc (g n) (g (n + 1))).indicator (fun s => 0 + a n * w ^ 2 * s) s ≤ A s * ω ^ 2 * s ∧ 4 * A s * ω ^ 3 ≤ Γ s
    by_cases m : s∈Set.Ioc (g n) (g (n+1))
    --> m : s ∈ Set.Ioc (g n) (g (n + 1))
    · obtain ⟨p,q⟩ := h s ⟨m.1.le,m.2⟩
      --> p : a n ≤ A s;  q : c n ≤ Γ s
      have A0 := a0.trans_le p
      --> A0 : 0 < A s
      have t1 : √(a n/A s) ≤ 1 := sqrt_le_one.2 ((div_le_one A0).2 p)
      have t2 : A s*√(a n/A s)^2=a n := by rw [sq_sqrt (by positivity)]; /-> ⊢ A s * (a n / A s) = a n -/ field_simp
      refine ⟨w*√(a n/A s),by positivity,by grw [t1]; simp,?_,?_⟩
      --> ⊢ … ≤ A s * (w * √(a n / A s)) ^ 2 * s
      · simp only [Set.indicator_of_mem m,z s m.1]; /-> ⊢ 0 + (0 + a n * w ^ 2 * s) ≤ A s * (w * √(a n / A s)) ^ 2 * s -/ linear_combination -w^2*s*t2
      --> ⊢ 4 * A s * (w * √(a n / A s)) ^ 3 ≤ Γ s
      · linear_combination q+w3+4*w^3*√(a n/A s)*t2+4*a n*w^3*t1
    --> m : s ∉ Set.Ioc (g n) (g (n + 1))
    · obtain ⟨ω,p,q,r⟩ := k s s0
      --> ω : ℝ;  p : 0 ≤ ω;  q : ω ≤ O;  r : β s ≤ A s * ω ^ 2 * s ∧ 4 * A s * ω ^ 3 ≤ Γ s
      exact ⟨ω,p,le_max_of_le_left q,by simpa only [Set.indicator_of_notMem m,add_zero] using r⟩
lemma jens (r : Space) {s t : ℝ} (h : s≤t) : cI*(t-s)*G ((s^2+s*t+t^2)/3) r ≤ ∫ x in s..t, cI*G (x^2) r := by
  have c := cI_pos
  --> c : 0 < cI
  let m := (s^2+s*t+t^2)/3
  refine le_trans ?_ (intervalIntegral.integral_mono (f:=fun x => cI*(G m r*((1+m*‖r‖^2)-x^2*‖r‖^2))) h (Continuous.intervalIntegrable (by fun_prop) _ _) (Continuous.intervalIntegrable (by fun_prop) _ _) fun x => ?_)
  --> ⊢ … ≤ ∫ (u : ℝ) in s..t, cI * (G m r * (1 + m * ‖r‖ ^ 2 - u ^ 2 * ‖r‖ ^ 2))
  · simp only [intervalIntegral.integral_const_mul]; rw [intervalIntegral.integral_sub (by simp) (by simp)]; norm_num [m]; /-> ⊢ … ≤ cI * (G ((s ^ 2 + s * t + t ^ 2) / 3) r * (t - s + (s ^ 2 + s * t + t ^ 2) / 3 * ((t - s) * ‖r‖ ^ 2) - (t ^ 3 - s ^ 3) / 3 * ‖r‖ ^ 2)) -/ linarith
  --> x : ℝ  ⊢ (fun x => cI * (G m r * (1 + m * ‖r‖ ^ 2 - x ^ 2 * ‖r‖ ^ 2))) x ≤ cI * G (x ^ 2) r
  · dsimp only; gcongr; rw [← le_div_iff₀' (G_pos ..),G,G,← exp_sub]; grw [← add_one_le_exp]; /-> ⊢ 1 + m * ‖r‖ ^ 2 - x ^ 2 * ‖r‖ ^ 2 ≤ -x ^ 2 * ‖r‖ ^ 2 - -m * ‖r‖ ^ 2 + 1 -/ linarith
lemma jensum {r : Space} (r0 : r≠0) (z : 0<a 0) (h : ∀ i<n, a i<a (i+1)) : ∑ i∈range n, cI*(a (i+1)-a i)*G ((a i^2+a i*a (i+1)+a (i+1)^2)/3) r ≤ ∫ s in .Ioi (a 0), cI*G (s^2) r := by
  have l := sum_nonneg (s:=range n) fun i m => sub_nonneg.2 (h i (mem_range.1 m)).le
  --> l : 0 ≤ ∑ i ∈ range n, (a (i + 1) - a i)
  rw [sum_range_sub] at l
  --> l : 0 ≤ a n - a 0
  refine (sum_le_sum fun i m => jens r (h i (mem_range.1 m)).le).trans ?_
  --> ⊢ ∑ i ∈ range n, ∫ (x : ℝ) in a i..a (i + 1), cI * G (x ^ 2) r ≤ ∫ (s : ℝ) in Set.Ioi (a 0), cI * G (s ^ 2) r
  rw [intervalIntegral.sum_integral_adjacent_intervals fun _ _ => Continuous.intervalIntegrable (by fun_prop) _ _,intervalIntegral.integral_of_le (by linarith)]
  --> ⊢ ∫ (x : ℝ) in Set.Ioc (a 0) (a n), cI * G (x ^ 2) r ∂volume ≤ ∫ (s : ℝ) in Set.Ioi (a 0), cI * G (s ^ 2) r
  exact setIntegral_mono_set ((Grep r0).cut z.le).1 (.of_forall fun _ => (mul_pos cI_pos (G_pos ..)).le) (.of_forall Set.Ioc_subset_Ioi_self)
lemma radial {f : Rg Space} {F F1 F2 : ℝ → ℝ} (h : ∀ r, f r=F (‖r‖^2)) (d1 : ∀ s, 0≤ s → HasDerivAt F (F1 s) s) (d2 : ∀ s, 0≤ s → HasDerivAt F1 (F2 s) s) {C} (b : ∀ s, 0≤ s → |F s|≤C ∧ |F1 s| *(1+s)≤C) :
    B1 f ∧ ∀ k r, dd k (dd k f) r = 2*‖k‖^2*F1 (‖r‖^2)+4*dot k r^2*F2 (‖r‖^2) := by
  have q (r : Space) := (hasStrictFDerivAt_norm_sq r).hasFDerivAt
  --> q : ∀ (r : Space), HasFDerivAt (fun x => ‖x‖ ^ 2) (2 • (innerSL ℝ) r) r
  have a (k r) : dd k f r = 2*F1 (‖r‖^2)*innerSL ℝ k r := by
    rw [dd_a,funext h]; erw [((d1 _ (sq_nonneg _)).comp_hasFDerivAt r (q r)).fderiv]; simp [real_inner_comm k]; /-> ⊢ F1 (‖r‖ ^ 2) * (2 * inner ℝ k r) = 2 * F1 (‖r‖ ^ 2) * inner ℝ k r -/ ring
  refine ⟨⟨⟨C,fun r => h r ▸ (b _ (sq_nonneg _)).1⟩,fun k => ⟨‖k‖*C,fun r => ?_⟩⟩,fun k r => ?_⟩
  --> k r : Space  ⊢ |((dd k) f) r| ≤ ‖k‖ * C
  · grw [← (b _ (sq_nonneg ‖r‖)).2]; simp [a]; grw [abs_real_inner_le_norm]; /-> ⊢ 2 * |F1 (‖r‖ ^ 2)| * (‖k‖ * ‖r‖) ≤ ‖k‖ * (|F1 (‖r‖ ^ 2)| * (1 + ‖r‖ ^ 2)) -/ linear_combination |F1 (‖r‖^2)| *‖k‖*sq_nonneg (‖r‖-1)
  --> k r : Space
  · rw [dd_a,funext (a k)]; erw [((((d2 _ (sq_nonneg _)).comp_hasFDerivAt r (q r)).const_mul 2).fun_mul (innerSL ℝ k).hasFDerivAt).fderiv]; simp [dot_eq,real_inner_comm k]; /-> ⊢ 2 * F1 (‖r‖ ^ 2) * ‖k‖ ^ 2 + inner ℝ k r * (2 * (F2 (‖r‖ ^ 2) * (2 * inner ℝ k r))) = 2 * ‖k‖ ^ 2 * F1 (‖r‖ ^ 2) + 4 * inner ℝ k r ^ 2 * F2 (‖r‖ ^ 2) -/ ring
lemma G_tg (a : ℝ) : (G |a|).HasTemperateGrowth := by
  refine Function.HasTemperateGrowth.comp' (g:=exp) (f:=fun r : Space => -|a| *‖r‖^2) (t:=.Iio 1) ?_ (uniqueDiffOn_Iio _) contDiff_exp.contDiffOn (fun N => ⟨0,exp 1,by positivity,fun n _ x h => ?_⟩) (by fun_prop)
  --> ⊢ (Set.range fun r => -|a| * ‖r‖ ^ 2) ⊆ Set.Iio 1
  · rintro _ ⟨r,rfl⟩; simp; /-> r : Space  ⊢ -(|a| * ‖r‖ ^ 2) < 1 -/ linarith [show 0≤|a| *‖r‖^2 by positivity]
  --> N n : ℕ;  x✝ : n ≤ N;  x : ℝ;  h : x ∈ Set.Iio 1
  --> ⊢ ‖iteratedFDerivWithin ℝ n rexp (Set.Iio 1) x‖ ≤ rexp 1 * (1 + ‖x‖) ^ 0
  rw [iteratedFDerivWithin_of_isOpen n isOpen_Iio h,norm_iteratedFDeriv_eq_norm_iteratedDeriv,iteratedDeriv_eq_iterate,iter_deriv_exp]; /-> ⊢ ‖rexp x‖ ≤ rexp 1 * (1 + ‖x‖) ^ 0 -/ simpa using le_of_lt h
def GR (a : ℝ) := mkR _ (G_tg a)
lemma GR_a {a} (h : 0<a) (r) : GR a r = G a r := by simp [GR,abs_of_pos h]
lemma GR_p {a} (h : 0<a) : B1 (GR a) ∧ ∀ k r, dd k (dd k (GR a)) r = 2*‖k‖^2*(G a r* -a)+4*dot k r^2*(G a r* -a* -a) := by
  have d (s) := (hasDerivAt_const_mul (x:=s) (-a)).exp
  --> d : ∀ (s : ℝ), HasDerivAt (fun x => rexp (-a * x)) (rexp (-a * s) * -a) s
  refine radial (GR_a h) (fun s _ => d s) (fun s _ => (d s).mul_const (-a)) (C:=1+a) fun s p => ?_
  --> s : ℝ;  p : 0 ≤ s  ⊢ |rexp (-a * s)| ≤ 1 + a ∧ |rexp (-a * s) * -a| * (1 + s) ≤ 1 + a
  simp [abs_of_pos h,exp_neg]; grw [← add_one_le_exp]
  --> ⊢ (a * s + 1)⁻¹ ≤ 1 + a ∧ (a * s + 1)⁻¹ * a * (1 + s) ≤ 1 + a
  constructor <;> field_simp <;> nlinarith [mul_nonneg h.le p]
lemma ww_p : B1 ww ∧ ∀ k r, hh ww k r ≤ 12/640000*ww r*‖k‖^2 := by
  have d (s : ℝ) (h : 0≤ s) (n : ℕ) (c : ℝ) := (hasDerivAt_const s c).fun_div ((((hasDerivAt_id' s).div_const 640000).const_add 1).fun_pow n) (by positivity)
  --> d : ∀ (s : ℝ), 0 ≤ s → ∀ (n : ℕ) (c : ℝ), HasDerivAt (fun y => c / (1 + y / 640000) ^ n) ((0 * (1 + s / 640000) ^ n - c * (↑n * (1 + s / 640000) ^ (n - 1) * (1 / 640000))) / ((1 + s / 640000) ^ n) ^ 2) s
  have := radial (F:=Wf) (F1:=fun s => (-2/640000)/(1+s/640000)^3) (F2:=fun s => (6/640000^2)/(1+s/640000)^4) ww_a
    (fun s h => (d s h 2 _).congr_deriv (by norm_num; field_simp; norm_num)) (fun s h => (d s h 3 _).congr_deriv (by norm_num; field_simp; norm_num)) (C:=2) (fun s h => by
    --> s : ℝ;  h : 0 ≤ s  ⊢ |Wf s| ≤ 2 ∧ |-2 / 640000 / (1 + s / 640000) ^ 3| * (1 + s) ≤ 2
    rw [Wf,neg_div,neg_div,abs_neg]; /-> ⊢ |1 / (1 + s / 640000) ^ 2| ≤ 2 ∧ |2 / 640000 / (1 + s / 640000) ^ 3| * (1 + s) ≤ 2 -/ constructor <;> rw [abs_of_nonneg (by positivity)] <;> field_simp <;> rw [← sub_nonneg] <;> ring_nf <;> positivity)
  --> this : B1 ww ∧ ∀ (k r : Space), ((dd k) ((dd k) ww)) r = 2 * ‖k‖ ^ 2 * (-2 / 640000 / (1 + ‖r‖ ^ 2 / 640000) ^ 3) + 4 * dot k r ^ 2 * (6 / 640000 ^ 2 / (1 + ‖r‖ ^ 2 / 640000) ^ 4)
  refine ⟨this.1,fun k r => ?_⟩
  --> k r : Space
  have l : dd k (dd k ww) r ≤ 6/640000*ww r*‖k‖^2 := by
    rw [this.2,ww_a]; grw [dot_sq]; field_simp
    --> ⊢ ‖k‖ ^ 2 * 640000 * (-(2 ^ 2 * (640000 + ‖r‖ ^ 2)) + ‖r‖ ^ 2 * 4 * 6) ≤ ‖k‖ ^ 2 * (640000 + ‖r‖ ^ 2) ^ 2 * 6
    nlinarith [mul_nonneg (sq_nonneg ‖k‖) (sq_nonneg (‖r‖^2-640000)),sq_nonneg (‖k‖*‖r‖),sq_nonneg ‖k‖]
  have p : 0≤ww r*‖k‖^2 := by rw [ww_a]; /-> ⊢ 0 ≤ 1 / (1 + ‖r‖ ^ 2 / 640000) ^ 2 * ‖k‖ ^ 2 -/ positivity
  unfold hh; /-> ⊢ (1 - cos (dot k r)) * ((dd k) ((dd k) ww)) r ≤ 12 / 640000 * ww r * ‖k‖ ^ 2 -/ nlinarith [cos_le_one (dot k r),neg_one_le_cos (dot k r)]
def GS (n : ℕ) (a c : ℕ → ℝ) := ∑ j∈range n, c j•GR (a j)
lemma GS_a (h : ∀ j, 0<a j) (r) : GS n a c r = gs n a c (‖r‖^2) := by simp only [GS,gs,Rg.sum_a,Rg.smul_a,GR_a (h _),G]
lemma GH_a (k) : GH n a c k = gs n (fun j => 1/(4*a j)) (fun j => c j/(4*π*a j)) (‖k‖^2) := sum_congr rfl fun j _ => by simp only [Gh,G]; /-> ⊢ c j * (rexp (-(1 / (4 * a j)) * ‖k‖ ^ 2) / (4 * π * a j)) = c j / (4 * π * a j) * rexp (-(1 / (4 * a j)) * ‖k‖ ^ 2) -/ ring
lemma GH_i {F : Space → ℝ} {v : ℕ → ℝ} {t} (h : ∀ j, HV (fun k => Gh (a j) k*F k) (t*v j)) : HV (fun k => GH n a c k*F k) (t*∑ j∈range n, c j*v j) :=
  (HI.sum (range n) fun j _ => (h j).mul (c j)).to (by simp [GH,sum_mul,mul_assoc]) (by simp [mul_sum,mul_left_comm])
lemma mkCtl (h : ∀ j, 0<a j) {g B} (p : ∀ k, 0≤GH n a c k) (m0 : 0≤∑ j∈range n, g j*(π/a j))
    (co : ∃ β O, HV β B ∧ ∀ k, ∃ ω, 0≤ω ∧ ω≤O ∧ β k ≤ GH n a c k*ω^2*‖k‖^2 ∧ 4*GH n a c k*ω^3 ≤ GH n a g k) :
    Ctl (GH n a c) (GH n a g) (GS n a g) (∑ j∈range n, c j*a j^1) (∑ j∈range n, c j*a j^2) (∑ j∈range n, c j*a j^3) (∑ j∈range n, g j*(π/a j)) B := by
  have ft (g r) : HV (fun k => GH n a g k*cos (dot k r)) (GS n a g r) := by
    rw [GS_a h,← one_mul (gs ..)]; /-> ⊢ HV (fun k => GH n a g k * cos (dot k r)) (1 * gs n a g (‖r‖ ^ 2)) -/ exact GH_i fun j => by rw [one_mul]; /-> j : ℕ  ⊢ HV (fun k => Gh (a j) k * cos (dot k r)) (rexp (-a j * ‖r‖ ^ 2)) -/ exact Gh_c (h j) r
  refine ⟨p,by simpa using (ft c 0).1,GH_i fun j => by simpa using Gh_l (h j) 0,fun x y z => GH_i fun j => Gh_4 (h j) x y z,GH_i fun j => Gh_6 (h j),ft g,(HI.sum _ fun j _ => (G_int (h j)).mul (g j)).to (fun r => (GS_a h r).symm) rfl,?_,m0,co⟩
  --> ⊢ Integrable (fun r => |(GS n a g) r| * ‖r‖) volume
  have this (j) : Integrable fun r => G (a j) r*‖r‖ := by
    have := h j
    --> this : 0 < a j
    refine ((G_int (half_pos this)).1.const_mul (1+1/a j)).mono' (by fun_prop) (.of_forall fun r => ?_)
    --> r : Space  ⊢ ‖G (a j) r * ‖r‖‖ ≤ (1 + 1 / a j) * G (a j / 2) r
    rw [norm_of_nonneg (by unfold G; positivity),show G (a j/2) r = exp (a j/2*‖r‖^2)*G (a j) r by simp only [G,← exp_add]; ring_nf,← mul_assoc,mul_comm]
    --> ⊢ ‖r‖ * G (a j) r ≤ (1 + 1 / a j) * rexp (a j / 2 * ‖r‖ ^ 2) * G (a j) r
    apply mul_le_mul_of_nonneg_right _ (G_pos ..).le
    --> ⊢ ‖r‖ ≤ (1 + 1 / a j) * rexp (a j / 2 * ‖r‖ ^ 2)
    grw [← add_one_le_exp]; field_simp; /-> ⊢ ‖r‖ * a j * 2 ≤ (a j + 1) * (‖r‖ ^ 2 * a j + 2) -/ nlinarith [sq_nonneg (a j*‖r‖-1),sq_nonneg ‖r‖]
  simpa [GS,GR_a (h _),← mul_assoc,← sum_mul] using (integrable_finset_sum (range n) fun j _ => (this j).const_mul (g j)).abs
lemma Lop {a b : ℝ} (h : 0<a) (k : 0<b) (r) : HV (fun k => Gh a k*hh (GR b) k r) (8*a*b*G b r*(b*‖r‖^2-1+G a r*(1-(a+b)*‖r‖^2+2*a*b*(‖r‖^2)^2))) :=
  ((((Gh_l h 0).sub (Gh_l h r)).mul (-2*b*G b r)).add (((Gh_q h 0 r).sub (Gh_q h r r)).mul (4*b^2*G b r))).to (fun _ => by simp [hh,(GR_p k).2]; ring) (by simp [dot_eq]; /-> ⊢ -(2 * b * G b r * (4 * a - (4 * a - 4 * a ^ 2 * ‖r‖ ^ 2) * G a r)) + 4 * b ^ 2 * G b r * (2 * a * ‖r‖ ^ 2 - (2 * a * ‖r‖ ^ 2 - 4 * a ^ 2 * (‖r‖ ^ 2) ^ 2) * G a r) = 8 * a * b * G b r * (b * ‖r‖ ^ 2 - 1 + G a r * (1 - (a + b) * ‖r‖ ^ 2 + 2 * a * b * (‖r‖ ^ 2) ^ 2)) -/ ring)
end
lemma sum_pad {n m : ℕ} (h : n≤ m) (f : ℕ → ℝ) : ∑ j∈range m, (if j<n then f j else 0) = ∑ j∈range n, f j := by
  rw [← sum_filter]; congr 1; grind
lemma sum_conv (n m : ℕ) (f : ℕ → ℕ → ℝ) (e : ℕ → ℝ) : ∑ j∈range (n+m), (∑ i∈range m, if i<j ∧ j-i-1<n then f i (j-i-1) else 0)*e j = ∑ l∈range n, ∑ i∈range m, f i l*e (i+l+1) := by
  simp only [sum_mul]; rw [sum_comm,sum_comm (s:=range n)]
  --> ⊢ ∑ y ∈ range m, ∑ x ∈ range (n + m), (if y < x ∧ x - y - 1 < n then f y (x - y - 1) else 0) * e x = ∑ y ∈ range m, ∑ x ∈ range n, f y x * e (y + x + 1)
  refine sum_congr rfl fun i h => ?_
  --> i : ℕ;  h : i ∈ range m
  --> ⊢ ∑ x ∈ range (n + m), (if i < x ∧ x - i - 1 < n then f i (x - i - 1) else 0) * e x = ∑ x ∈ range n, f i x * e (i + x + 1)
  simp only [ite_mul,zero_mul,← sum_filter]
  --> ⊢ ∑ a ∈ range (n + m) with i < a ∧ a - i - 1 < n, f i (a - i - 1) * e a = ∑ x ∈ range n, f i x * e (i + x + 1)
  apply sum_nbij' (fun j => j-i-1) (fun l => i+l+1) <;> grind
end
end
section
open MeasureTheory Real Finset Topology Numerics
noncomputable section
def vt (t : ℕ) := GS Dv ex (Vc t)+eps t•ww
lemma ex_pos (F : Facts) (j) : 0<ex j := by have := F.1.1; unfold ex; /-> this : 0 < rp 0  ⊢ 0 < rp 0 * (↑j + 1) -/ positivity
lemma ctl (F : Facts) {m} (hm : m<Ms) : Ctl (GH Dc ex (Cc m 0)) (GH Dc ex (Cc m 1)) (GS Dc ex (Cc m 1)) (mo m 1) (mo m 2) (mo m 3) (mass m) (π*gain m) := by
  have xp := ex_pos F
  --> xp : ∀ (j : ℕ), 0 < ex j
  obtain ⟨⟨b0,z,mon,lp⟩,h,-⟩ := F
  --> b0 : 0 < rp 0;  z : gk 0 = 0;  mon : ∀ i < Nk, gk i < gk (i + 1)
  --> lp : ∀ m < Ms, ∀ w < 2, ∀ i < Nk, 0 < lk i m w
  --> h : ∀ m < Ms, 0 < gain m ∧ 0 ≤ mo m 2 ∧ 0 ≤ mass m ∧ ∀ w < 2, ∑ j ∈ range (ip 0), |kx j w m| ≤ kx (ip 0) w m
  obtain ⟨g0,-,m0,tl⟩ := h m hm
  --> g0 : 0 < gain m;  m0 : 0 ≤ mass m;  tl : ∀ w < 2, ∑ j ∈ range (ip 0), |kx j w m| ≤ kx (ip 0) w m
  have l (w i) {s} (h : s∈Set.Icc (gk i) (gk (i+1))) : lk i m w ≤ gs Dc ek (Ck m w) s := lb1_le (fun j _ => by have := xp j; unfold ek; positivity) h (ordk i)
  have p (w) (hw : w<2) (s) (h : 0≤ s) : 0≤gs Dc ek (Ck m w) s := by
    rcases cover z Nk h with h|⟨i,hi,h⟩
    --> h : gk Nk ≤ s
    · exact ktail (fun j h => by unfold ek ex; gcongr) h (tl w hw)
    --> i : ℕ;  hi : i < Nk;  h : s ∈ Set.Icc (gk i) (gk (i + 1))
    · exact (lp m hm w hw i hi).le.trans (l w i h)
  obtain ⟨-,β,O,i,-,c⟩ := cone z (p 1 one_lt_two) fun i h => ⟨mon i h,lp m hm 0 two_pos i h,lp m hm 1 one_lt_two i h,fun s h => ⟨l 0 i h,l 1 i h⟩⟩
  --> β : ℝ → ℝ;  O : ℝ
  --> i : HP β (∑ i ∈ range Nk, lk i m 0 * rexp (log (lk i m 1 / (4 * lk i m 0)) / 3) ^ 2 * (gk (i + 1) ^ 2 - gk i ^ 2) / 2)
  --> c : ∀ (s : ℝ), 0 ≤ s → ∃ ω, 0 ≤ ω ∧ ω ≤ O ∧ β s ≤ gs Dc ek (Ck m 0) s * ω ^ 2 * s ∧ 4 * gs Dc ek (Ck m 0) s * ω ^ 3 ≤ gs Dc ek (Ck m 1) s
  exact mkCtl xp (fun k => by rw [GH_a]; exact p 0 two_pos _ (sq_nonneg _)) m0 ⟨_,O,polar i g0.ne',fun k => by rw [GH_a,GH_a]; /-> k : Space  ⊢ ∃ ω, 0 ≤ ω ∧ ω ≤ O ∧ β (‖k‖ ^ 2) ≤ gs Dc (fun j => 1 / (4 * ex j)) (fun j => Cc m 0 j / (4 * π * ex j)) (‖k‖ ^ 2) * ω ^ 2 * ‖k‖ ^ 2 ∧ 4 * gs Dc (fun j => 1 / (4 * ex j)) (fun j => Cc m 0 j / (4 * π * ex j)) (‖k‖ ^ 2) * ω ^ 3 ≤ gs Dc (fun j => 1 / (4 * ex j)) (fun j => Cc m 1 j / (4 * π * ex j)) (‖k‖ ^ 2) -/ exact c _ (sq_nonneg _)⟩
lemma resid (F : Facts) {t} (ht : t<Nt) {s} (h : 0≤ s) : -tol t*Wf s ≤ ∑ d∈range 3, s^d*gs (Dv+Dc) ex (res t d) s := by
  have xp := ex_pos F
  --> xp : ∀ (j : ℕ), 0 < ex j
  obtain ⟨⟨b0,-⟩,-,⟨z,b,c⟩,⟨-,-,q⟩,-⟩ := F
  --> b0 : 0 < rp 0;  z : gr 0 = 0;  b : 4 ≤ rp 0 * gr Nr;  c : ∀ i < Nr, gr i < gr (i + 1) ∧ rbad i = 0
  --> q : ∀ t < Nt, 0 ≤ eps (t + 1) ∧ 0 ≤ tol t ∧ ∑ d ∈ range 3, gr Nr ^ d * ∑ j ∈ range (Dv + Dc), |res t d j| * rexp (-ex j * gr Nr) ≤ tol t * Wt (gr Nr)
  obtain ⟨-,t0,q⟩ := q t ht
  --> t0 : 0 ≤ tol t
  --> q : ∑ d ∈ range 3, gr Nr ^ d * ∑ j ∈ range (Dv + Dc), |res t d j| * rexp (-ex j * gr Nr) ≤ tol t * Wt (gr Nr)
  rcases cover z Nr h with k|⟨i,hi,k⟩
  --> k : gr Nr ≤ s
  · exact gtail (fun j _ => by unfold ex; nlinarith [j.cast_nonneg (α:=ℝ)]) (by nlinarith) k _ le_rfl t0 q
  --> i : ℕ;  hi : i < Nr;  k : s ∈ Set.Icc (gr i) (gr (i + 1))
  · have : (if -tol t*Wf (gr (i+1)) ≤ lb3 (Dv+Dc) ex (res t) (gr i) (gr (i+1)) (ordr i) then 0 else 1) = 0 := sum_eq_zero_iff.1 (c i hi).2 t (mem_range.2 ht)
    grw [← lb3_le (fun j _ => (xp j).le) _ k h (ordr i)]
    --> ⊢ -tol t * Wf s ≤ lb3 (Dv + Dc) ex (res t) (gr i) (gr (i + 1)) (ordr i)
    simp at this; /-> this : -(tol t * Wf (gr (i + 1))) ≤ lb3 (Dv + Dc) ex (res t) (gr i) (gr (i + 1)) (ordr i) -/ nlinarith [Wf_anti h k.2]
lemma chain (F : Facts) (t) (ht : t≤Nt) : Bnd (vt t) (ut t) (et t) := by
  have xp := ex_pos F
  --> xp : ∀ (j : ℕ), 0 < ex j
  obtain ⟨e0,v0,q⟩ := F.2.2.2.1
  --> e0 : eps 0 = 0;  v0 : ∀ j < Dv, Vc 0 j = 0
  --> q : ∀ t < Nt, 0 ≤ eps (t + 1) ∧ 0 ≤ tol t ∧ ∑ d ∈ range 3, gr Nr ^ d * ∑ j ∈ range (Dv + Dc), |res t d j| * rexp (-ex j * gr Nr) ≤ tol t * Wt (gr Nr)
  induction t with
  | zero =>
    --> ht : 0 ≤ Nt  ⊢ Bnd (vt 0) (ut 0) (et 0)
    rw [ut,et,vt,e0,GS,sum_eq_zero fun j m => by simp [v0 j (mem_range.1 m)]]; /-> ⊢ Bnd (0 + 0 • ww) (if 0 = 0 then π * Numerics.dens else (ut (0 - 1) + 2 * Numerics.dens * mass ((0 - 1) / Numerics.Sub)) / (1 + 96 * mo ((0 - 1) / Numerics.Sub) 2)) (if 0 = 0 then 0 else (et (0 - 1) + 6 * (π * gain ((0 - 1) / Numerics.Sub)) - 192 * mo ((0 - 1) / Numerics.Sub) 3) / (1 + 96 * mo ((0 - 1) / Numerics.Sub) 2)) -/ simpa [Numerics.dens,n0] using start
  | succ t ih =>
    --> ih : t ≤ Nt → Bnd (vt t) (ut t) (et t);  ht : t + 1 ≤ Nt
    --> ⊢ Bnd (vt (t + 1)) (ut (t + 1)) (et (t + 1))
    have hm : t/Numerics.Sub<Ms := Nat.div_lt_of_lt_mul ht
    have c := ctl F hm
    --> c : Ctl (GH Dc ex (Cc (t / Numerics.Sub) 0)) (GH Dc ex (Cc (t / Numerics.Sub) 1)) (GS Dc ex (Cc (t / Numerics.Sub) 1)) (mo (t / Numerics.Sub) 1) (mo (t / Numerics.Sub) 2) (mo (t / Numerics.Sub) 3) (mass (t / Numerics.Sub)) (π * gain (t / Numerics.Sub))
    have m2 := (F.2.1 _ hm).2.1
    --> m2 : 0 ≤ mo (t / Numerics.Sub) 2
    refine step c (ih (by omega)) ((B1.sum fun j _ => (GR_p (xp j)).1.smul _).add (ww_p.1.smul _)) m2 (fun r => ?_) (by rw [ut,show Numerics.dens=n0 from rfl]; simp; field_simp) (by rw [et]; simp; field_simp; /-> ⊢ et t + 6 * π * gain (t / Numerics.Sub) - 192 * mo (t / Numerics.Sub) 3 ≤ et t + 6 * π * gain (t / Numerics.Sub) - 192 * mo (t / Numerics.Sub) 3 -/ rfl)
    --> r : Space
    --> ⊢ ((vt t) r + 2 * ∫ (k : Space), GH Dc ex (Cc (t / Numerics.Sub) 0) k * hh (vt (t + 1)) k r) + 2 * (GS Dc ex (Cc (t / Numerics.Sub) 1)) r ≤ (1 + 96 * mo (t / Numerics.Sub) 2) * (vt (t + 1)) r
    have R := resid F ht (sq_nonneg ‖r‖)
    --> R : -tol t * Wf (‖r‖ ^ 2) ≤ ∑ d ∈ range 3, (‖r‖ ^ 2) ^ d * gs (Dv + Dc) ex (res t d) (‖r‖ ^ 2)
    have ee (i l) : exp (-ex (i+l+1)*‖r‖^2) = exp (-ex i*‖r‖^2)*exp (-ex l*‖r‖^2) := by rw [← exp_add]; simp [ex]; /-> ⊢ -(rp 0 * (↑i + ↑l + 1 + 1) * ‖r‖ ^ 2) = -(rp 0 * (↑i + 1) * ‖r‖ ^ 2) + -(rp 0 * (↑l + 1) * ‖r‖ ^ 2) -/ ring
    simp only [gs,res,sub_mul,sum_sub_distrib,mul_assoc (2:ℝ),← mul_sum,fun d => sum_conv Dv Dc (fun i l => Cc (t/Numerics.Sub) 0 i*Vc (t+1) l*kern d i l),ite_mul,zero_mul,sum_pad (Nat.le_add_right Dv Dc),sum_pad (Nat.le_add_left Dc Dv),ee,tol] at R
    generalize t/Numerics.Sub=m at *
    --> m : ℕ;  hm : m < Ms
    --> c : Ctl (GH Dc ex (Cc m 0)) (GH Dc ex (Cc m 1)) (GS Dc ex (Cc m 1)) (mo m 1) (mo m 2) (mo m 3) (mass m) (π * gain m)
    --> m2 : 0 ≤ mo m 2
    --> ⊢ ((vt t) r + 2 * ∫ (k : Space), GH Dc ex (Cc m 0) k * hh (vt (t + 1)) k r) + 2 * (GS Dc ex (Cc m 1)) r ≤ (1 + 96 * mo m 2) * (vt (t + 1)) r
    grw [(hi (hh_i c.i c.h2.1 (vt (t+1)) r)).le ((HI.sum (range Dv) fun l _ => HI.sum (range Dc) fun i _ => ((Lop (xp i) (xp l) r).mul (Cc m 0 i)).mul (Vc (t+1) l)).add (c.h2.mul (eps (t+1)*(12/640000*ww r)))) fun k => by
      --> k : Space
      --> ⊢ … ≤ ∑ i ∈ range Dv, ∑ i_1 ∈ range Dc, Vc (t + 1) i * (Cc m 0 i_1 * (Gh (ex i_1) k * hh (GR (ex i)) k r)) + eps (t + 1) * (12 / 640000 * ww r) * (GH Dc ex (Cc m 0) k * ‖k‖ ^ 2)
      have := c.p k; have := (q t ht).1
      --> this✝ : 0 ≤ GH Dc ex (Cc m 0) k;  this : 0 ≤ eps (t + 1)
      have e : hh (vt (t+1)) k r = ∑ l∈range Dv, Vc (t+1) l*hh (GR (ex l)) k r+eps (t+1)*hh ww k r := by simp [hh,vt,GS,mul_add,mul_sum,mul_left_comm]
      grw [e,ww_p.2]; apply le_of_eq; rw [mul_add,mul_sum]; congr 1
      --> ⊢ ∑ i ∈ range Dv, GH Dc ex (Cc m 0) k * (Vc (t + 1) i * hh (GR (ex i)) k r) = …
      · refine sum_congr rfl fun l _ => ?_
        --> l : ℕ;  x✝ : l ∈ range Dv
        --> ⊢ GH Dc ex (Cc m 0) k * (Vc (t + 1) l * hh (GR (ex l)) k r) = ∑ i ∈ range Dc, Vc (t + 1) l * (Cc m 0 i * (Gh (ex i) k * hh (GR (ex l)) k r))
        rw [GH,sum_mul]; /-> ⊢ ∑ i ∈ range Dc, Cc m 0 i * Gh (ex i) k * (Vc (t + 1) l * hh (GR (ex l)) k r) = … -/ exact sum_congr rfl fun _ _ => by ring
      --> ⊢ GH Dc ex (Cc m 0) k * (eps (t + 1) * (12 / 640000 * ww r * ‖k‖ ^ 2)) = …
      ring]
    --> ⊢ (vt t) r + 2 * (∑ i ∈ range Dv, ∑ i_1 ∈ range Dc, Vc (t + 1) i * (Cc m 0 i_1 * (8 * ex i_1 * ex i * G (ex i) r * (ex i * ‖r‖ ^ 2 - 1 + G (ex i_1) r * (1 - (ex i_1 + ex i) * ‖r‖ ^ 2 + 2 * ex i_1 * ex i * (‖r‖ ^ 2) ^ 2)))) + eps (t + 1) * (12 / 640000 * ww r) * (4 * mo m 1)) + 2 * (GS Dc ex (Cc m 1)) r ≤ (1 + 96 * mo m 2) * (vt (t + 1)) r
    rw [← show ww r=Wf (‖r‖^2) from ww_a r] at R
    simp only [vt,Rg.add_a,Rg.smul_a,GS_a xp,gs,G]
    --> ⊢ ∑ j ∈ range Dv, Vc t j * rexp (-ex j * ‖r‖ ^ 2) + eps t * ww r + 2 * (∑ i ∈ range Dv, ∑ i_1 ∈ range Dc, Vc (t + 1) i * (Cc m 0 i_1 * (8 * ex i_1 * ex i * rexp (-ex i * ‖r‖ ^ 2) * (ex i * ‖r‖ ^ 2 - 1 + rexp (-ex i_1 * ‖r‖ ^ 2) * …))) + …) + 2 * ∑ j ∈ range Dc, Cc m 1 j * rexp (-ex j * ‖r‖ ^ 2) ≤ (1 + 96 * mo m 2) * (∑ j ∈ range Dv, Vc (t + 1) j * rexp (-ex j * ‖r‖ ^ 2) + eps (t + 1) * ww r)
    generalize ‖r‖^2=q at R ⊢
    --> q : ℝ
    --> ⊢ ∑ j ∈ range Dv, Vc t j * rexp (-ex j * q) + eps t * ww r + 2 * (∑ i ∈ range Dv, ∑ i_1 ∈ range Dc, Vc (t + 1) i * (Cc m 0 i_1 * (8 * ex i_1 * ex i * rexp (-ex i * q) * (ex i * q - 1 + rexp (-ex i_1 * q) * (1 - (ex i_1 + ex i) * q + 2 * ex i_1 * ex i * q ^ 2)))) + …) + 2 * ∑ j ∈ range Dc, Cc m 1 j * rexp (-ex j * q) ≤ (1 + 96 * mo m 2) * (∑ j ∈ range Dv, Vc (t + 1) j * rexp (-ex j * q) + eps (t + 1) * ww r)
    simp only [sum_range_succ _ 2,sum_range_succ _ 1,sum_range_one,reduceIte,one_ne_zero,OfNat.ofNat_ne_zero,OfNat.ofNat_ne_one,sum_const_zero] at R
    let X (d l : ℕ) := ∑ i∈range Dc, Cc m 0 i*Vc (t+1) l*kern d i l*(exp (-ex i*q)*exp (-ex l*q))
    have A (l) : ∑ i∈range Dc, Vc (t+1) l*(Cc m 0 i*(8*ex i*ex l*exp (-ex l*q)*(ex l*q-1+exp (-ex i*q)*(1-(ex i+ex l)*q+2*ex i*ex l*q^2)))) = X 0 l+q*X 1 l+q^2*X 2 l+(8*ex l*Vc (t+1) l*exp (-ex l*q)*(ex l*q-1))*mo m 1 := by
      simp only [X,mo,mul_sum,← sum_add_distrib]; refine sum_congr rfl fun i _ => ?_
      --> i : ℕ;  x✝ : i ∈ range Dc
      --> ⊢ … = Cc m 0 i * Vc (t + 1) l * kern 0 i l * (rexp (-ex i * q) * rexp (-ex l * q)) + q * (Cc m 0 i * Vc (t + 1) l * kern 1 i l * (rexp (-ex i * q) * rexp (-ex l * q))) + q ^ 2 * (Cc m 0 i * Vc (t + 1) l * kern 2 i l * (rexp (-ex i * q) * rexp (-ex l * q))) + … * (Cc m 0 i * ex i ^ 1)
      norm_num [kern]; ring
    have B : ∑ l∈range Dv, (1+96*mo m 2+16*mo m 1*ex l)*Vc (t+1) l*exp (-ex l*q)+q*∑ l∈range Dv, -(16*mo m 1*ex l^2*Vc (t+1) l)*exp (-ex l*q)+2*∑ l∈range Dv, (8*ex l*Vc (t+1) l*exp (-ex l*q)*(ex l*q-1))*mo m 1 = (1+96*mo m 2)*∑ l∈range Dv, Vc (t+1) l*exp (-ex l*q) := by
      simp only [mul_sum,← sum_add_distrib]; /-> ⊢ ∑ x ∈ range Dv, ((1 + 96 * mo m 2 + 16 * mo m 1 * ex x) * Vc (t + 1) x * rexp (-ex x * q) + q * (-(16 * mo m 1 * ex x ^ 2 * Vc (t + 1) x) * rexp (-ex x * q)) + 2 * (8 * ex x * Vc (t + 1) x * rexp (-ex x * q) * (ex x * q - 1) * mo m 1)) = ∑ i ∈ range Dv, (1 + 96 * mo m 2) * (Vc (t + 1) i * rexp (-ex i * q)) -/ exact sum_congr rfl fun i _ => by ring
    simp only [A,sum_add_distrib,← mul_sum,X]
    simp only [sum_sub_distrib,← mul_sum] at R
    linarith
theorem lowerF (F : Facts) : Claim LOW := by
  have xp := ex_pos F
  --> xp : ∀ (j : ℕ), 0 < ex j
  have c := chain F Nt le_rfl
  --> c : Bnd (vt Nt) (ut Nt) (et Nt)
  obtain ⟨-,-,-,-,⟨z,f0,a,g0,tl,lo⟩,⟨s0,sm,t0,t1,u,L⟩,-⟩ := F
  --> z : gf 0 = 0;  f0 : 0 ≤ ftol;  a : ∀ j < Dv + Nj, 0 ≤ fa j ∧ 4 ≤ fa j * gf Nf;  g0 : 0 < gf Nf
  --> tl : ∑ j ∈ range (Dv + Nj), |fc j| * rexp (-fa j * gf Nf) ≤ ftol * Wt (gf Nf)
  --> lo : ∀ i < Nf, gf i < gf (i + 1) ∧ -ftol * Wt (gf (i + 1)) ≤ lf i;  s0 : 0 < sj 0
  --> sm : ∀ i < Nj, sj i < sj (i + 1);  t0 : 0 ≤ th;  t1 : th ≤ 1
  --> u : ut Nt ≤ ci * (π * Numerics.dens) / sj 0
  --> L : LOW < (et Nt + ut Nt - (∑ j ∈ range Dv, Vc Nt j + eps Nt) - ci * (sj 0 + π * Numerics.dens * (1 / sj 0 + 400 * th))) / 2
  refine lower c (fun x y => by simp [vt,GS_a xp,ww_a,norm_sub_rev x]) s0 t0 t1 u (fun r r0 => ?_) ?_
  --> r : Space;  r0 : r ≠ 0
  --> ⊢ (vt Nt) r ≤ ((1 - th) * ∫ (s : ℝ) in Set.Ioi (sj 0), cI * G (s ^ 2) r) + cI * th * ww r / 1600
  · have : -ftol*ww r ≤ gs (Dv+Nj) fa fc (‖r‖^2) := by
      rw [ww_a,← Wf]
      --> ⊢ -ftol * Wf (‖r‖ ^ 2) ≤ gs (Dv + Nj) fa fc (‖r‖ ^ 2)
      rcases cover z Nf (sq_nonneg ‖r‖) with k|⟨i,hi,k⟩
      --> k : gf Nf ≤ ‖r‖ ^ 2
      · simpa using gtail (fun j h => (a j h).2) g0 k (fun _ => fc) (D:=1) (by simp) f0 (by simpa [Wt,Wf] using tl)
      --> i : ℕ;  hi : i < Nf;  k : ‖r‖ ^ 2 ∈ Set.Icc (gf i) (gf (i + 1))
      · refine le_trans ?_ ((lo i hi).2.trans (lb1_le (fun j h => (a j h).1) k (ordf i)))
        --> ⊢ -ftol * Wf (‖r‖ ^ 2) ≤ -ftol * Wt (gf (i + 1))
        exact mul_le_mul_of_nonpos_left (Wf_anti (sq_nonneg _) k.2) (by linarith)
    have t := sub_nonneg.2 t1
    --> t : 0 ≤ 1 - th
    grw [← jensum r0 s0 sm]
    --> ⊢ (vt Nt) r ≤ (1 - th) * ∑ i ∈ range Nj, cI * (sj (i + 1) - sj i) * G ((sj i ^ 2 + sj i * sj (i + 1) + sj (i + 1) ^ 2) / 3) r + cI * th * ww r / 1600
    rw [gs,sum_range_add,sum_congr (s₁:=range Dv) rfl fun j m => by rw [fa,fc,if_pos (mem_range.1 m),if_pos (mem_range.1 m)]] at this
    --> this : -ftol * ww r ≤ ∑ j ∈ range Dv, -Vc Nt j * rexp (-ex j * ‖r‖ ^ 2) + ∑ x ∈ range Nj, fc (Dv + x) * rexp (-fa (Dv + x) * ‖r‖ ^ 2)
    simp [fa,fc,ftol,show ci=cI from rfl,vt,GS_a xp,gs,G,mul_assoc (1-th),← mul_sum] at this ⊢; linarith
  --> ⊢ 2 * LOW < et Nt + ut Nt - (vt Nt) 0 - cI * (sj 0 + Θ * (1 / sj 0 + 400 * th))
  · rw [show vt Nt 0 = ∑ j∈range Dv, Vc Nt j+eps Nt by simp [vt,GS_a xp,gs,ww_a]]
    --> ⊢ 2 * LOW < et Nt + ut Nt - (∑ j ∈ range Dv, Vc Nt j + eps Nt) - cI * (sj 0 + Θ * (1 / sj 0 + 400 * th))
    exact (lt_div_iff₀' two_pos).1 L
end
end
section
open MeasureTheory Real Finset Topology ProbabilityTheory
noncomputable section
variable {ι κ : Type} [Fintype ι] [DecidableEq ι] [Fintype κ] [DecidableEq κ]
abbrev gam (ι : Type) [Fintype ι] : Measure (ι → ℝ) := Measure.pi fun _ => gaussianReal 0 1
lemma gam_eq (f : (ι → ℝ) → ℝ) : ∫ u, f u ∂gam ι = ∫ u, (∏ a, gaussianPDFReal 0 1 (u a))*f u := by
  have p (u : ι → ℝ) : 0 ≤ ∏ a, gaussianPDFReal 0 1 (u a) := prod_nonneg fun _ _ => gaussianPDFReal_nonneg ..
  have : gam ι = volume.withDensity fun u => .ofReal (∏ a, gaussianPDFReal 0 1 (u a)) := Measure.pi_eq fun s h => by
    --> s : ι → Set ℝ;  h : ∀ (i : ι), MeasurableSet (s i)
    --> ⊢ (ℙ.withDensity fun u => ENNReal.ofReal (∏ a, gaussianPDFReal 0 1 (u a))) (Set.univ.pi s) = ∏ i, (gaussianReal 0 1) (s i)
    rw [withDensity_apply _ (.univ_pi h),volume_pi,Measure.restrict_pi_pi,← ofReal_integral_eq_lintegral_ofReal (Integrable.fintype_prod fun _ => (integrable_gaussianPDFReal 0 1).restrict) (.of_forall p),integral_fintype_prod_eq_prod,ENNReal.ofReal_prod_of_nonneg fun _ _ => integral_nonneg (gaussianPDFReal_nonneg _ _)]
    --> ⊢ ∏ i, ENNReal.ofReal (∫ (x : ℝ) in s i, gaussianPDFReal 0 1 x ∂ℙ) = ∏ i, (gaussianReal 0 1) (s i)
    simp [gaussianReal_apply_eq_integral]
  rw [this,integral_withDensity_eq_integral_toReal_smul (by fun_prop) (by simp)]; /-> ⊢ ∫ (x : ι → ℝ), (ENNReal.ofReal (∏ a, gaussianPDFReal 0 1 (x a))).toReal • f x ∂ℙ = … -/ simp [p]
lemma dself (v : ι → ℝ) : 0≤v⬝ᵥv := sum_nonneg fun _ _ => mul_self_nonneg _
lemma gchar (v : ι → ℝ) : ∫ u, Complex.exp ((v⬝ᵥu:ℝ)*Complex.I) ∂gam ι = Complex.exp (-((v⬝ᵥv:ℝ)/2)) := by
  simp only [dotProduct]; push_cast; simp only [sum_mul,sum_div,← sum_neg_distrib,Complex.exp_sum]
  --> ⊢ ∫ (u : ι → ℝ), ∏ x, Complex.exp (↑(v x) * ↑(u x) * Complex.I) ∂gam ι = ∏ x, Complex.exp (-(↑(v x) * ↑(v x) / 2))
  rw [integral_fintype_prod_eq_prod (fun i (x : ℝ) => Complex.exp (v i*x*Complex.I))]
  --> ⊢ ∏ i, ∫ (x : ℝ), Complex.exp (↑(v i) * ↑x * Complex.I) ∂gaussianReal 0 1 = …
  simp [← charFun_apply_real,charFun_gaussianReal,sq]
lemma law (v : ι → ℝ) : MeasurePreserving (v⬝ᵥ·) (gam ι) (gaussianReal 0 (v⬝ᵥv).toNNReal) := by
  have c : Continuous (v⬝ᵥ·) := by fun_prop
  refine ⟨c.measurable,Measure.ext_of_charFun (funext fun t => ?_)⟩
  --> t : ℝ
  --> ⊢ charFun (Measure.map (fun x => v ⬝ᵥ x) (gam ι)) t = charFun (gaussianReal 0 (v ⬝ᵥ v).toNNReal) t
  rw [charFun_gaussianReal,charFun_apply_real,integral_map c.aemeasurable (by fun_prop)]
  --> ⊢ ∫ (x : ι → ℝ), Complex.exp (↑t * ↑(v ⬝ᵥ x) * Complex.I) ∂gam ι = Complex.exp (↑t * ↑0 * Complex.I - ↑↑(v ⬝ᵥ v).toNNReal * ↑t ^ 2 / 2)
  convert gchar (t•v) using 1 <;> simp [dself]; /-> ⊢ Complex.exp (-(↑(v ⬝ᵥ v) * ↑t ^ 2 / 2)) = Complex.exp (-(↑t * (↑t * ↑(v ⬝ᵥ v)) / 2)) -/ ring_nf
lemma gm1 (v : ι → ℝ) : HI (gam ι) (v⬝ᵥ·) 0 := HI.mp (f:=id) (law v) ⟨(memLp_id_gaussianReal 1).integrable le_rfl,integral_id_gaussianReal⟩
lemma gm2 (v : ι → ℝ) : HI (gam ι) (fun u => (v⬝ᵥu)^2) (v⬝ᵥv) := HI.mp (f:=(·^2)) (law v) ⟨(memLp_id_gaussianReal 2).integrable_sq,by
  --> ⊢ ∫ (x : ℝ), x ^ 2 ∂gaussianReal 0 (v ⬝ᵥ v).toNNReal = v ⬝ᵥ v
  simpa [variance_eq_integral aemeasurable_id,dself] using variance_id_gaussianReal (μ:=0) (v:=(v⬝ᵥv).toNNReal)⟩
def mills (v t : ℝ) := exp (-t^2/(2*v))*v/t/√(2*π*v)
lemma gtailp (v : ι → ℝ) {t} (h : 0<t) (p : 0<v⬝ᵥv) : ∫ u, (if t<v⬝ᵥu then 1 else 0:ℝ) ∂gam ι ≤ mills (v⬝ᵥv) t := by
  refine ((HI.ind (s:=.Ioi t) measurableSet_Ioi (HI.const 1)).mp (law v)).2.trans_le ?_
  --> ⊢ ((gaussianReal 0 (v ⬝ᵥ v).toNNReal).restrict (Set.Ioi t)).real Set.univ * 1 ≤ mills (v ⬝ᵥ v) t
  generalize v⬝ᵥv=w at *
  --> w : ℝ;  p : 0 < w  ⊢ ((gaussianReal 0 w.toNNReal).restrict (Set.Ioi t)).real Set.univ * 1 ≤ mills w t
  rw [mul_one,Measure.real,Measure.restrict_apply_univ,gaussianReal_apply_eq_integral _ (by simpa),ENNReal.toReal_ofReal (integral_nonneg (gaussianPDFReal_nonneg _ _))]
  --> ⊢ ∫ (x : ℝ) in Set.Ioi t, gaussianPDFReal 0 w.toNNReal x ≤ mills w t
  have n : -(t/w)<0 := by simp; /-> ⊢ 0 < t / w -/ positivity
  refine ((hi (integrable_gaussianPDFReal _ _).restrict).le (((HI.mk (integrableOn_exp_mul_Ioi n t) (integral_exp_mul_Ioi n t)).mul (exp (t^2/(2*w)))).mul (√(2*π*w))⁻¹) fun x => ?_).trans_eq ?_
  --> x : ℝ
  --> ⊢ gaussianPDFReal 0 w.toNNReal x ≤ (√(2 * π * w))⁻¹ * (rexp (t ^ 2 / (2 * w)) * rexp (-(t / w) * x))
  · rw [gaussianPDFReal,coe_toNNReal _ p.le,← exp_add]; gcongr; field_simp; /-> ⊢ -(x - 0) ^ 2 ≤ t * (t + -(x * 2)) -/ nlinarith [sq_nonneg (x-t)]
  --> ⊢ (√(2 * π * w))⁻¹ * (rexp (t ^ 2 / (2 * w)) * (-rexp (-(t / w) * t) / -(t / w))) = mills w t
  · rw [mills,show -t^2/(2*w) = t^2/(2*w)+ -(t/w)*t by ring,exp_add]; /-> ⊢ … = rexp (t ^ 2 / (2 * w)) * rexp (-(t / w) * t) * w / t / √(2 * π * w) -/ field_simp
lemma gcos (v : ι → ℝ) (b : ℝ) : ∫ u, cos (b+v⬝ᵥu) ∂gam ι = exp (-(v⬝ᵥv)/2)*cos b := by
  have := integral_re (μ:=gam ι) (f:=fun u => Complex.exp (b*Complex.I)*Complex.exp ((v⬝ᵥu:ℝ)*Complex.I)) (.of_bound (Continuous.aestronglyMeasurable (by fun_prop)) 1 (by simp))
  --> this : ∫ (x : ι → ℝ), RCLike.re (Complex.exp (↑b * Complex.I) * Complex.exp (↑(v ⬝ᵥ x) * Complex.I)) ∂gam ι = RCLike.re (∫ (x : ι → ℝ), Complex.exp (↑b * Complex.I) * Complex.exp (↑(v ⬝ᵥ x) * Complex.I) ∂gam ι)
  rw [integral_const_mul,gchar] at this
  --> this : … = RCLike.re (Complex.exp (↑b * Complex.I) * Complex.exp (-(↑(v ⬝ᵥ v) / 2)))
  simpa [← Complex.exp_add,Complex.exp_re,neg_div] using this
lemma g1d {A : ℝ} (h : 0<A) (B C D E : ℝ) : ∫ x, exp (-A*x^2+B*x+C)*cos (D*x+E) = √(π/A)*(exp (C+(B^2-D^2)/(4*A))*cos (E+B*D/(2*A))) := by
  have := integral_re (integrable_cexp_quadratic (b:=A) h ⟨B,D⟩ ⟨C,E⟩)
  --> this : ∫ (x : ℝ), RCLike.re (Complex.exp (-↑A * ↑x ^ 2 + { re := B, im := D } * ↑x + { re := C, im := E })) = RCLike.re (∫ (x : ℝ), Complex.exp (-↑A * ↑x ^ 2 + { re := B, im := D } * ↑x + { re := C, im := E }))
  rw [integral_cexp_quadratic (by simpa),show ((π:ℂ)/ - -(A:ℂ))^(1/2:ℂ) = √(π/A) by rw [sqrt_eq_rpow,Complex.ofReal_cpow (by positivity)]; simp] at this
  --> this : … = RCLike.re (↑√(π / A) * Complex.exp ({ re := C, im := E } - { re := B, im := D } ^ 2 / (4 * -↑A)))
  simp only [RCLike.re_to_complex,Complex.re_ofReal_mul,Complex.exp_re] at this
  --> this : ∫ (x : ℝ), rexp ….re * cos (-↑A * ↑x ^ 2 + { re := B, im := D } * ↑x + { re := C, im := E }).im = √(π / A) * (rexp ….re * cos ({ re := C, im := E } - { re := B, im := D } ^ 2 / (4 * -↑A)).im)
  refine Eq.trans (by simp [sq]) (this.trans ?_)
  --> ⊢ √(π / A) * (rexp ({ re := C, im := E } - { re := B, im := D } ^ 2 / (4 * -↑A)).re * cos ({ re := C, im := E } - { re := B, im := D } ^ 2 / (4 * -↑A)).im) = …
  congr 3 <;> simp [sq,Complex.div_re,Complex.div_im] <;> field_simp <;> ring
def EG (α β γ x y a : ℝ) := exp (-a*((1+2*a*γ)*x^2-4*a*β*x*y+(1+2*a*α)*y^2)/((1+2*a*α)*(1+2*a*γ)-(2*a*β)^2))/√((1+2*a*α)*(1+2*a*γ)-(2*a*β)^2)
def V2 (v w u : ι → ℝ) : Space := !₂[v⬝ᵥu,w⬝ᵥu]
@[fun_prop] lemma V2c (v w : ι → ℝ) : Continuous (V2 v w) := by unfold V2; /-> ⊢ Continuous fun u => !₂[v ⬝ᵥ u, w ⬝ᵥ u] -/ fun_prop
lemma gEG (v w : ι → ℝ) (r : Space) {a} (h : 0<a) : HI (gam ι) (fun u => G a (r+V2 v w u)) (EG (v⬝ᵥv) (v⬝ᵥw) (w⬝ᵥw) (r 0) (r 1) a) := by
  have f := fub1 (f:=Gh a) (by simpa using (Gh_c h 0).1) (integrable_const (μ:=gam ι) (1:ℝ)) (Continuous.measurable (by fun_prop)) 1 (fun _ _ => abs_cos_le_one _) fun u => (Gh_c h (r+V2 v w u)).2
  --> f : HI ℙ (fun x => Gh a x * ∫ (y : ι → ℝ), cos (dot x (r + V2 v w y)) * 1 ∂gam ι) (∫ (y : ι → ℝ), G a (r + V2 v w y) * 1 ∂gam ι) ∧ Integrable (fun y => G a (r + V2 v w y) * 1) (gam ι)
  simp only [mul_one] at f
  --> f : HI ℙ (fun x => Gh a x * ∫ (y : ι → ℝ), cos (dot x (r + V2 v w y)) ∂gam ι) (∫ (y : ι → ℝ), G a (r + V2 v w y) ∂gam ι) ∧ Integrable (fun y => G a (r + V2 v w y)) (gam ι)
  refine ⟨f.2,?_⟩
  --> ⊢ ∫ (x : ι → ℝ), G a (r + V2 v w x) ∂gam ι = EG (v ⬝ᵥ v) (v ⬝ᵥ w) (w ⬝ᵥ w) (r.ofLp 0) (r.ofLp 1) a
  have e (k u) : dot k (r+V2 v w u) = dot k r+(k 0•v+k 1•w)⬝ᵥu := by simp [dot,V2]; /-> ⊢ k.ofLp 0 * (r.ofLp 0 + v ⬝ᵥ u) + k.ofLp 1 * (r.ofLp 1 + w ⬝ᵥ u) = k.ofLp 0 * r.ofLp 0 + k.ofLp 1 * r.ofLp 1 + (k.ofLp 0 * v ⬝ᵥ u + k.ofLp 1 * w ⬝ᵥ u) -/ ring
  have g := f.1.mp ((PiLp.volume_preserving_toLp (Fin 2)).comp (volume_preserving_finTwoArrow ℝ).symm)
  --> g : HI ℙ (fun x => Gh a ((WithLp.toLp 2 ∘ ⇑MeasurableEquiv.finTwoArrow.symm) x) * ∫ (y : ι → ℝ), cos (dot ((WithLp.toLp 2 ∘ ⇑MeasurableEquiv.finTwoArrow.symm) x) (r + V2 v w y)) ∂gam ι) (∫ (y : ι → ℝ), G a (r + V2 v w y) ∂gam ι)
  simp only [e,gcos] at g
  --> g : HI ℙ (fun x => … * (rexp (-((….ofLp 0 • v + ((WithLp.toLp 2 ∘ ⇑MeasurableEquiv.finTwoArrow.symm) x).ofLp 1 • w) ⬝ᵥ (((WithLp.toLp 2 ∘ ⇑MeasurableEquiv.finTwoArrow.symm) x).ofLp 0 • v + ((WithLp.toLp 2 ∘ ⇑MeasurableEquiv.finTwoArrow.symm) x).ofLp 1 • w)) / 2) * cos (dot ((WithLp.toLp 2 ∘ ⇑MeasurableEquiv.finTwoArrow.symm) x) r))) …
  rw [← g.2]; erw [integral_prod _ g.1]; clear g f e
  have cs : (v⬝ᵥw)^2 ≤ (v⬝ᵥv)*(w⬝ᵥw) := by simpa [dotProduct,sq] using sum_mul_sq_le_sq_mul_sq univ v w
  have p := dself v; have q := dself w
  --> p : 0 ≤ v ⬝ᵥ v;  q : 0 ≤ w ⬝ᵥ w  ⊢ (long)
  obtain ⟨D,hD⟩ : ∃ D, D=(1+2*a*(v⬝ᵥv))*(1+2*a*(w⬝ᵥw))-(2*a*(v⬝ᵥw))^2 := ⟨_,rfl⟩
  obtain ⟨Q,hQ⟩ : ∃ Q, Q=1+2*a*(w⬝ᵥw) := ⟨_,rfl⟩
  have Q0 : 0<Q := by rw [hQ]; /-> ⊢ 0 < 1 + 2 * a * w ⬝ᵥ w -/ positivity
  have D0 : 0<D := by nlinarith [mul_nonneg h.le p,mul_le_mul_of_nonneg_left cs (sq_nonneg a)]
  rw [EG,← hD,← hQ]; rw [← hQ] at hD
  --> hD : D = (1 + 2 * a * v ⬝ᵥ v) * Q - (2 * a * v ⬝ᵥ w) ^ 2  ⊢ (long)
  calc _ = ∫ x, ∫ y, 1/(4*π*a)*(exp (-(Q/(4*a))*y^2+(-(v⬝ᵥw)*x)*y+ -(1/(4*a)+v⬝ᵥv/2)*x^2)*cos (r 1*y+r 0*x)) := by
        congr! 4 with x y
        --> x y : ℝ  ⊢ (long)
        rw [Gh,G,nsq,div_mul_eq_mul_div,← mul_assoc,← exp_add,one_div_mul_eq_div]; /-> ⊢ rexp (-(1 / (4 * a)) * (… ^ 2 + … ^ 2) + -(… ⬝ᵥ (….ofLp 0 • v + ((WithLp.toLp 2 ∘ ⇑MeasurableEquiv.finTwoArrow.symm) (x, y)).ofLp 1 • w)) / 2) * cos (dot ((WithLp.toLp 2 ∘ ⇑MeasurableEquiv.finTwoArrow.symm) (x, y)) r) / (4 * π * a) = … * cos (r.ofLp 1 * y + r.ofLp 0 * x) / (4 * π * a) -/ congr 3 <;> simp [dot,dotProduct_comm w v,hQ] <;> field_simp <;> ring
    _ = ∫ x, 1/(4*π*a)*(√(π/(Q/(4*a)))*(exp (-(D/(4*a*Q))*x^2+0*x+ -a*r 1^2/Q)*cos ((r 0-2*a*(v⬝ᵥw)*r 1/Q)*x+0))) := by
        congr! 2 with x
        --> x : ℝ  ⊢ ∫ (y : ℝ), … = …
        rw [integral_const_mul,g1d (by positivity),hD]; /-> ⊢ 1 / (4 * π * a) * (√(π / (Q / (4 * a))) * (rexp (-(1 / (4 * a) + v ⬝ᵥ v / 2) * x ^ 2 + ((-(v ⬝ᵥ w) * x) ^ 2 - r.ofLp 1 ^ 2) / (4 * (Q / (4 * a)))) * cos (r.ofLp 0 * x + -(v ⬝ᵥ w) * x * r.ofLp 1 / (2 * (Q / (4 * a)))))) = 1 / (4 * π * a) * (√(π / (Q / (4 * a))) * (rexp (-(((1 + 2 * a * v ⬝ᵥ v) * Q - (2 * a * v ⬝ᵥ w) ^ 2) / (4 * a * Q)) * x ^ 2 + 0 * x + -a * r.ofLp 1 ^ 2 / Q) * …)) -/ congr 4 <;> field_simp <;> ring
    _ = _ := by
        rw [integral_const_mul,integral_const_mul,g1d (by positivity),← mul_assoc √_,← sqrt_mul (by positivity),show π/(Q/(4*a))*(π/(D/(4*a*Q))) = (4*π*a)^2/D by field_simp,sqrt_div (sq_nonneg _),sqrt_sq (by positivity)]
        --> ⊢ 1 / (4 * π * a) * (4 * π * a / √D * (rexp (-a * r.ofLp 1 ^ 2 / Q + (0 ^ 2 - … ^ 2) / (4 * (D / (4 * a * Q)))) * cos (0 + 0 * (r.ofLp 0 - 2 * a * v ⬝ᵥ w * r.ofLp 1 / Q) / (2 * (D / (4 * a * Q)))))) = …
        simp only [zero_mul,zero_div,add_zero,cos_zero]; field_simp; congr 1; field_simp; rw [hD]; /-> ⊢ -(r.ofLp 1 ^ 2 * ((1 + 2 * a * v ⬝ᵥ v) * Q - (2 * a * v ⬝ᵥ w) ^ 2)) + (Q ^ 2 * 0 ^ 2 - (Q * r.ofLp 0 - a * r.ofLp 1 * 2 * v ⬝ᵥ w) ^ 2) = -(Q * (r.ofLp 0 * (Q * r.ofLp 0 - a * r.ofLp 1 * v ⬝ᵥ w * 4) + r.ofLp 1 ^ 2 * (1 + a * 2 * v ⬝ᵥ v))) -/ ring
def ft (a : ℝ) (r d : Space) := G a (r+d)-G a r*(1-a*(2*r 0*d 0+2*r 1*d 1+(d 0^2+d 1^2)))
lemma ft0 (a r d) : 0≤ft a r d := by
  rw [ft,sub_nonneg,← le_div_iff₀' (G_pos ..),G,G,← exp_sub]; grw [← add_one_le_exp]; simp [nsq]; /-> ⊢ 1 ≤ -(a * ((r.ofLp 0 + d.ofLp 0) ^ 2 + (r.ofLp 1 + d.ofLp 1) ^ 2)) + a * (r.ofLp 0 ^ 2 + r.ofLp 1 ^ 2) + 1 + a * (2 * r.ofLp 0 * d.ofLp 0 + 2 * r.ofLp 1 * d.ofLp 1 + (d.ofLp 0 ^ 2 + d.ofLp 1 ^ 2)) -/ linarith
lemma gft (v w : ι → ℝ) (r : Space) {a} (h : 0<a) : HI (gam ι) (fun u => ft a r (V2 v w u)) (EG (v⬝ᵥv) (v⬝ᵥw) (w⬝ᵥw) (r 0) (r 1) a-G a r*(1-a*(v⬝ᵥv+w⬝ᵥw))) :=
  ((gEG v w r h).sub (((HI.const 1).sub (((((gm1 v).mul (2*r 0)).add ((gm1 w).mul (2*r 1))).add ((gm2 v).add (gm2 w))).mul a)).mul (G a r))).to (fun _ => rfl) (by simp)
lemma G_cvx (r) : ConvexOn ℝ (.Ioi 0) (G · r) := ⟨convex_Ioi _,fun x _ y _ a b p q e => by
  --> ⊢ (fun x => G x r) (a • x + b • y) ≤ a • (fun x => G x r) x + b • (fun x => G x r) y
  refine le_trans (le_of_eq ?_) (convexOn_exp.2 trivial trivial p q e); simp [G]; /-> ⊢ (-(b * y) + -(a * x)) * ‖r‖ ^ 2 = -(a * (x * ‖r‖ ^ 2)) + -(b * (y * ‖r‖ ^ 2)) -/ ring⟩
lemma EGp {α β γ : ℝ} (p : 0<α) (d : 0<α*γ-β^2) (r : Space) : ConvexOn ℝ (.Ioi 0) (EG α β γ (r 0) (r 1)) ∧ ∀ a>0, G a r*(1-a*(α+γ)) ≤ EG α β γ (r 0) (r 1) a ∧ EG α β γ (r 0) (r 1) a ≤ 1/(2*√(α*γ-β^2))/a := by
  have g : 0<γ := by nlinarith
  have up (a) (h : 0<a) : EG α β γ (r 0) (r 1) a ≤ 1/(2*√(α*γ-β^2))/a := by
    have l : (2*√(α*γ-β^2)*a)^2 ≤ (1+2*a*α)*(1+2*a*γ)-(2*a*β)^2 := by simp only [mul_pow,sq_sqrt d.le]; /-> ⊢ 2 ^ 2 * (α * γ - β ^ 2) * a ^ 2 ≤ (1 + 2 * a * α) * (1 + 2 * a * γ) - 2 ^ 2 * a ^ 2 * β ^ 2 -/ nlinarith
    have : 0≤γ*r 0^2-2*β*r 0*r 1+α*r 1^2 := by apply le_of_mul_le_mul_left _ p; /-> ⊢ α * 0 ≤ α * (γ * r.ofLp 0 ^ 2 - 2 * β * r.ofLp 0 * r.ofLp 1 + α * r.ofLp 1 ^ 2) -/ linear_combination sq_nonneg (α*r 1-β*r 0)+r 0^2*d.le
    rw [EG,div_div]; gcongr
    --> ⊢ rexp (-a * ((1 + 2 * a * γ) * r.ofLp 0 ^ 2 - 4 * a * β * r.ofLp 0 * r.ofLp 1 + (1 + 2 * a * α) * r.ofLp 1 ^ 2) / ((1 + 2 * a * α) * (1 + 2 * a * γ) - (2 * a * β) ^ 2)) ≤ 1
    · exact exp_le_one_iff.2 (div_nonpos_of_nonpos_of_nonneg (by linear_combination a*(2*a*this+sq_nonneg (r 0)+sq_nonneg (r 1))) ((sq_nonneg _).trans l))
    --> ⊢ 2 * √(α * γ - β ^ 2) * a ≤ √((1 + 2 * a * α) * (1 + 2 * a * γ) - (2 * a * β) ^ 2)
    exact le_sqrt_of_sq_le l
  obtain ⟨v,w,rfl,rfl,rfl⟩ : ∃ v w : Fin 2 → ℝ, v⬝ᵥv=α ∧ v⬝ᵥw=β ∧ w⬝ᵥw=γ := ⟨![√α,0],![β/√α,√(α*γ-β^2)/√α],by simp [p.le],by simp; field_simp,by simp [← sq,div_pow,sq_sqrt d.le,p.le]; field_simp; /-> ⊢ β ^ 2 + (α * γ - β ^ 2) = α * γ -/ ring⟩
  --> ⊢ ConvexOn ℝ (Set.Ioi 0) (EG (v ⬝ᵥ v) (v ⬝ᵥ w) (w ⬝ᵥ w) (r.ofLp 0) (r.ofLp 1)) ∧ ∀ a > 0, G a r * (1 - a * (v ⬝ᵥ v + w ⬝ᵥ w)) ≤ EG (v ⬝ᵥ v) (v ⬝ᵥ w) (w ⬝ᵥ w) (r.ofLp 0) (r.ofLp 1) a ∧ EG (v ⬝ᵥ v) (v ⬝ᵥ w) (w ⬝ᵥ w) (r.ofLp 0) (r.ofLp 1) a ≤ 1 / (2 * √(v ⬝ᵥ v * w ⬝ᵥ w - (v ⬝ᵥ w) ^ 2)) / a
  exact ⟨⟨convex_Ioi _,fun x hx y hy a b p q e => (gEG v w r (convex_Ioi 0 hx hy p q e)).le (((gEG v w r hx).mul a).add ((gEG v w r hy).mul b)) fun _ => (G_cvx _).2 hx hy p q e⟩,fun a h => ⟨sub_nonneg.1 ((gft v w r h).pos fun _ => ft0 ..),up a h⟩⟩

abbrev Sm (f : ℝ → ℝ) := ContDiff ℝ (⊤:ℕ∞) f
lemma Sm.d {f} (h : Sm f) : Sm (deriv f) := (contDiff_infty_iff_deriv.1 h).2
lemma Sm.h {f} (h : Sm f) (x) : HasDerivAt f (deriv f x) x := (h.differentiable (by simp) x).hasDerivAt
structure Ramp (f : ℝ → ℝ) (w : ℝ) : Prop where
  s : Sm f
  b : ∀ x, 0≤f x ∧ f x≤1
  z : ∀ x≤0, f x=0
  o : ∀ x≥w, f x=1
lemma Ramp.av {f w} (h : Ramp f w) : ∃ g, Ramp g (w+1) ∧ deriv g = fun x => f x-f (x-1) := by
  have c := h.s.continuous
  --> c : Continuous f
  have d (x) : HasDerivAt (fun x => ∫ t in x-1..x, f t) (f x-f (x-1)) x := by
    simpa only [intervalIntegral.integral_interval_sub_left (c.intervalIntegrable _ _) (c.intervalIntegrable _ _)] using (c.integral_hasStrictDerivAt 0 x).hasDerivAt.fun_sub ((c.integral_hasStrictDerivAt 0 (x-1)).hasDerivAt.comp_sub_const x 1)
  have e := funext fun x => (d x).deriv
  --> e : (deriv fun x => ∫ (t : ℝ) in x - 1..x, f t) = fun x => f x - f (x - 1)
  refine ⟨_,⟨contDiff_infty_iff_deriv.2 ⟨fun x => (d x).differentiableAt,e ▸ h.s.sub (h.s.comp (by fun_prop))⟩,fun x => ⟨intervalIntegral.integral_nonneg (by simp) fun _ _ => (h.b _).1,?_⟩,fun x l => ?_,fun x l => ?_⟩,e⟩
  --> x : ℝ  ⊢ ∫ (t : ℝ) in x - 1..x, f t ≤ 1
  · exact (intervalIntegral.integral_mono (by simp) (c.intervalIntegrable _ _) intervalIntegrable_const fun x => (h.b x).2).trans (by simp)
  --> x : ℝ;  l : x ≤ 0  ⊢ ∫ (t : ℝ) in x - 1..x, f t = 0
  · rw [intervalIntegral.integral_congr fun t m => h.z t (by grind [Set.mem_uIcc])]; /-> ⊢ ∫ (x : ℝ) in x - 1..x, 0 = 0 -/ simp
  --> x : ℝ;  l : x ≥ w + 1  ⊢ ∫ (t : ℝ) in x - 1..x, f t = 1
  · rw [intervalIntegral.integral_congr fun t m => h.o t (by grind [Set.mem_uIcc])]; /-> ⊢ ∫ (x : ℝ) in x - 1..x, 1 = 1 -/ simp
def JF (f : ℝ → ℝ) (x : ℝ) := deriv f x^2-f x*deriv (deriv f) x
lemma exRamp : ∃ f, Ramp f 2.001 ∧ ∀ x, JF f x ≤ 2*if x<2.001 then 1 else 0 := by
  have h : Ramp (fun x => smoothTransition (1000*x)) 0.001 := ⟨smoothTransition.contDiff.comp (by fun_prop),fun _ => ⟨smoothTransition.nonneg _,smoothTransition.le_one _⟩,fun x h => smoothTransition.zero_of_nonpos (by linarith),fun x h => smoothTransition.one_of_one_le (by linarith)⟩
  obtain ⟨g,hg,dg⟩ := h.av
  --> g : ℝ → ℝ;  hg : Ramp g (1e-3 + 1)
  --> dg : deriv g = fun x => (1000 * x).smoothTransition - (1000 * (x - 1)).smoothTransition
  obtain ⟨f,hf,df⟩ := hg.av
  --> f : ℝ → ℝ;  hf : Ramp f (1e-3 + 1 + 1);  df : deriv f = fun x => g x - g (x - 1)
  refine ⟨f,by convert hf; norm_num,fun x => ?_⟩
  --> x : ℝ
  rw [JF,df,((hg.s.h x).fun_sub ((hg.s.h _).comp_sub_const x 1)).deriv,dg]; dsimp only
  --> ⊢ (g x - g (x - 1)) ^ 2 - f x * ((1000 * x).smoothTransition - (1000 * (x - 1)).smoothTransition - ((1000 * (x - 1)).smoothTransition - (1000 * (x - 1 - 1)).smoothTransition)) ≤ 2 * if x < 2.001 then 1 else 0
  split_ifs with l
  --> l : x < 2.001
  --> ⊢ (g x - g (x - 1)) ^ 2 - f x * ((1000 * x).smoothTransition - (1000 * (x - 1)).smoothTransition - ((1000 * (x - 1)).smoothTransition - (1000 * (x - 1 - 1)).smoothTransition)) ≤ 2 * 1
  · have := smoothTransition.monotone (show 1000*(x-1)≤1000*x by linarith)
    --> this : (1000 * (x - 1)).smoothTransition ≤ (1000 * x).smoothTransition
    nlinarith [hf.b x,hg.b x,hg.b (x-1),h.b (x-1),h.b (x-1-1)]
  --> l : ¬x < 2.001
  --> ⊢ (g x - g (x - 1)) ^ 2 - f x * ((1000 * x).smoothTransition - (1000 * (x - 1)).smoothTransition - ((1000 * (x - 1)).smoothTransition - (1000 * (x - 1 - 1)).smoothTransition)) ≤ 2 * 0
  · rw [hg.o,hg.o,h.o,h.o,h.o] <;> linarith
lemma JF_mul {f g} (h : Sm f) (k : Sm g) (x) : JF (fun x => f x*g x) x = JF f x*g x^2+f x^2*JF g x := by
  rw [JF,funext fun x => ((h.h x).fun_mul (k.h x)).deriv,(((h.d.h x).fun_mul (k.h x)).fun_add ((h.h x).fun_mul (k.d.h x))).deriv]; simp only [JF]; /-> ⊢ (deriv f x * g x + f x * deriv g x) ^ 2 - f x * g x * (deriv (deriv f) x * g x + deriv f x * deriv g x + (deriv f x * deriv g x + f x * deriv (deriv g) x)) = (deriv f x ^ 2 - f x * deriv (deriv f) x) * g x ^ 2 + f x ^ 2 * (deriv g x ^ 2 - g x * deriv (deriv g) x) -/ ring
lemma JF_prod {f : κ → ℝ → ℝ} (h : ∀ c, Sm (f c)) (s : Finset κ) (x) : JF (fun x => ∏ c∈s, f c x) x = ∑ c∈s, JF (f c) x*∏ d∈s.erase c, f d x^2 := by
  induction s using Finset.induction with
  --> ⊢ JF (fun x => ∏ c ∈ ∅, f c x) x = ∑ c ∈ ∅, JF (f c) x * ∏ d ∈ ∅.erase c, f d x ^ 2
  | empty => simp [JF]
  | insert a s n ih =>
    --> a : κ;  n : a ∉ s
    --> ih : JF (fun x => ∏ c ∈ s, f c x) x = ∑ c ∈ s, JF (f c) x * ∏ d ∈ s.erase c, f d x ^ 2
    --> ⊢ JF (fun x => ∏ c ∈ insert a s, f c x) x = ∑ c ∈ insert a s, JF (f c) x * ∏ d ∈ (insert a s).erase c, f d x ^ 2
    simp only [prod_insert n]; rw [JF_mul (h a) (contDiff_prod fun c _ => h c),ih,sum_insert n,erase_insert n,prod_pow,mul_sum]; congr! 2 with c m
    --> c : κ;  m : c ∈ s
    --> ⊢ f a x ^ 2 * (JF (f c) x * ∏ d ∈ s.erase c, f d x ^ 2) = JF (f c) x * ∏ d ∈ (insert a s).erase c, f d x ^ 2
    rw [erase_insert_of_ne (by grind),prod_insert (by grind)]; /-> ⊢ … = JF (f c) x * (f a x ^ 2 * ∏ x_1 ∈ s.erase c, f x_1 x ^ 2) -/ ring
lemma JF_aff {f} (h : Sm f) (a b : ℝ) : JF (fun t => f (a+t*b)) 0 = b^2*JF f a := by
  have d {f} (h : Sm f) (t) : HasDerivAt (fun t => f (a+t*b)) _ t := (h.h _).comp t ((hasDerivAt_mul_const b).const_add a)
  --> d : ∀ {f : ℝ → ℝ}, Sm f → ∀ (t : ℝ), HasDerivAt (fun t => f (a + t * b)) (deriv f (a + t * b) * b) t
  rw [JF,funext fun t => (d h t).deriv,((d h.d 0).mul_const b).deriv]; simp [JF]; /-> ⊢ (deriv f a * b) ^ 2 - f a * (deriv (deriv f) a * b * b) = b ^ 2 * (deriv f a ^ 2 - f a * deriv (deriv f) a) -/ ring
lemma exg : ∃ g, Sm g ∧ (∀ x, g (-x)=g x) ∧ (∀ x, 0≤g x) ∧ (∀ x, gaussianPDFReal 0 1 x=g x^2) ∧ ∀ x, JF g x=1/2*g x^2 := by
  let c := √(√(2*π))⁻¹
  have d (x) := (((hasDerivAt_pow 2 x).const_mul (-1/4)).exp.const_mul c)
  --> d : ∀ (x : ℝ), HasDerivAt (fun y => c * rexp (-1 / 4 * y ^ 2)) (c * (rexp (-1 / 4 * x ^ 2) * (-1 / 4 * (↑2 * x ^ (2 - 1))))) x
  refine ⟨fun x => c*exp (-1/4*x^2),by unfold Sm; fun_prop,by simp,fun _ => by positivity,fun x => ?_,fun x => ?_⟩
  --> x : ℝ  ⊢ gaussianPDFReal 0 1 x = (fun x => c * rexp (-1 / 4 * x ^ 2)) x ^ 2
  · rw [mul_pow,sq_sqrt (by positivity),← exp_nat_mul]; simp [gaussianPDFReal]; left; /-> ⊢ -x ^ 2 / 2 = 2 * (-1 / 4 * x ^ 2) -/ ring
  --> x : ℝ
  --> ⊢ JF (fun x => c * rexp (-1 / 4 * x ^ 2)) x = 1 / 2 * (fun x => c * rexp (-1 / 4 * x ^ 2)) x ^ 2
  rw [JF,funext fun x => ((d x).congr_deriv (g':=c*exp (-1/4*x^2)*(-1/2*x)) (by simp; ring)).deriv,((d x).fun_mul (hasDerivAt_const_mul _)).deriv]; simp; /-> ⊢ (c * rexp (-1 / 4 * x ^ 2) * (-1 / 2 * x)) ^ 2 - c * rexp (-1 / 4 * x ^ 2) * (c * (rexp (-1 / 4 * x ^ 2) * (-1 / 4 * (2 * x))) * (-1 / 2 * x) + c * rexp (-1 / 4 * x ^ 2) * (-1 / 2)) = 2⁻¹ * (c * rexp (-1 / 4 * x ^ 2)) ^ 2 -/ ring
lemma indep {f g : (ι → ℝ) → ℝ} (S : Finset ι) (mf : Measurable f) (mg : Measurable g) (hf : DependsOn f S) (hg : DependsOn g (Sᶜ:Finset ι)) : ∫ u, f u*g u ∂gam ι = (∫ u, f u ∂gam ι)*∫ u, g u ∂gam ι := by
  refine IndepFun.integral_fun_mul_eq_mul_integral ?_ mf.aestronglyMeasurable mg.aestronglyMeasurable
  --> ⊢ f ⟂ᵢ[gam ι] g
  have := ((iIndepFun_pi (μ:=fun _ : ι => gaussianReal 0 1) (X:=fun _ => id) fun _ => aemeasurable_id).indepFun_finset S Sᶜ disjoint_compl_right (by fun_prop)).comp (mf.comp (measurable_updateFinset (x:=0))) (mg.comp (measurable_updateFinset (x:=0)))
  --> this : ((f ∘ Function.updateFinset 0 S) ∘ fun a i => id (a ↑i)) ⟂ᵢ[Measure.pi fun x => gaussianReal 0 1] (g ∘ Function.updateFinset 0 Sᶜ) ∘ fun a i => id (a ↑i)
  refine this.congr (.of_forall fun u => Eq.symm ?_) (.of_forall fun u => Eq.symm ?_)
  --> u : ι → ℝ  ⊢ f u = ((f ∘ Function.updateFinset 0 S) ∘ fun a i => id (a ↑i)) u
  · exact hf (by simp +contextual [Function.updateFinset])
  --> u : ι → ℝ  ⊢ g u = ((g ∘ Function.updateFinset 0 Sᶜ) ∘ fun a i => id (a ↑i)) u
  · exact hg (by simp +contextual [Function.updateFinset])
def Lv (l : κ → ι → ℝ) (T : Finset κ) (v : ι → ℝ) := ∀ c a, v a≠0 → l c a≠0 → c∈T
def Loc (l : κ → ι → ℝ) (T : Finset κ) (f : (ι → ℝ) → ℝ) := DependsOn f {a | ∀ c, l c a≠0 → c∈T}
lemma Lv.loc {l : κ → ι → ℝ} {T v} (h : Lv l T v) : Loc l T (v⬝ᵥ·) := fun x y e => sum_congr rfl fun a _ => by
  --> ⊢ v a * x a = v a * y a
  by_cases z : v a=0
  --> z : v a = 0
  · simp [z]
  --> z : ¬v a = 0
  rw [e a fun c => h c a z]
lemma lll (l : κ → ι → ℝ) (w : κ → ℝ → ℝ) (wc : ∀ c, Continuous (w c)) (wb : ∀ c t, 0≤w c t ∧ w c t≤1) (x : κ → ℝ) (x0 : ∀ c, 0≤x c) {δ} (d : δ<1)
    (nb : ∀ c, ∃ T, c∈T ∧ Lv l T (l c) ∧ ∑ c∈T, x c≤δ) (p : ∀ c, ∫ u, 1-w c (l c⬝ᵥu) ∂gam ι ≤ x c*(1-δ)) :
    0<∫ u, ∏ c, w c (l c⬝ᵥu) ∂gam ι ∧ ∀ f S T η, Measurable f → Integrable f (gam ι) → (∀ u, 0≤f u) → Loc l T f → Tᶜ⊆S → ∑ c∈T, x c≤η → η<1 →
    ∫ u, f u*∏ c∈S, w c (l c⬝ᵥu) ∂gam ι ≤ (∫ u, f u ∂gam ι)*((∫ u, ∏ c, w c (l c⬝ᵥu) ∂gam ι)/(1-η)) := by
  classical
  let W (S : Finset κ) (u) := ∏ c∈S, w c (l c⬝ᵥu)
  have W0 (S u) : 0≤W S u := prod_nonneg fun _ _ => (wb ..).1
  have Wm {S T} (h : S⊆T) (u) : W T u≤W S u := prod_le_prod_of_subset_of_le_one h (fun _ _ => (wb ..).1) fun _ _ _ => (wb ..).2
  have Wc (S) : Continuous (W S) := by fun_prop
  have Wi {f} (h : Integrable f (gam ι)) (S) := bdI h (Wc S).measurable 1 fun u => (abs_of_nonneg (W0 S u)).trans_le (Wm (empty_subset _) u)
  --> Wi : ∀ {f : (ι → ℝ) → ℝ}, Integrable f (gam ι) → ∀ (S : Finset κ), Integrable (fun x => f x * W S x) (gam ι)
  let Z (S) := ∫ u, W S u ∂gam ι
  have Zi (S) : HI (gam ι) (W S) (Z S) := hi (by simpa using Wi (integrable_const 1) S)
  have Z0 (S) := (Zi S).pos (W0 S)
  --> Z0 : ∀ (S : Finset κ), 0 ≤ Z S
  have key {f T} (m : Measurable f) (i : Integrable f (gam ι)) (p : ∀ u, 0≤f u) (h : Loc l T f) (S) : ∫ u, f u*W S u ∂gam ι ≤ (∫ u, f u ∂gam ι)*Z (S\T) := by
    rw [← indep {a | ∀ c, l c a≠0 → c∈T} m (Wc _).measurable (by simpa [Loc] using h)]
    --> ⊢ ∫ (u : ι → ℝ), f u * W S u ∂gam ι ≤ ∫ (u : ι → ℝ), f u * W (S \ T) u ∂gam ι
    · exact integral_mono (Wi i _) (Wi i _) fun u => mul_le_mul_of_nonneg_left (Wm sdiff_subset u) (p u)
    --> ⊢ DependsOn (W (S \ T)) ↑{a | ∀ (c : κ), l c a ≠ 0 → c ∈ T}ᶜ
    refine fun x y e => prod_congr rfl fun c m => congr_arg _ (sum_congr rfl fun a _ => ?_)
    --> x0 : ∀ (c : κ), 0 ≤ x✝¹ c;  nb : ∀ (c : κ), ∃ T, c ∈ T ∧ Lv l T (l c) ∧ ∑ c ∈ T, x✝¹ c ≤ δ
    --> p✝ : ∀ (c : κ), ∫ (u : ι → ℝ), 1 - w c (l c ⬝ᵥ u) ∂gam ι ≤ x✝¹ c * (1 - δ)
    --> x y : (i : ι) → (fun i => ℝ) i;  e : ∀ i ∈ ↑{a | ∀ (c : κ), l c a ≠ 0 → c ∈ T}ᶜ, x i = y i;  c : κ
    --> m : c ∈ S \ T;  a : ι;  x✝ : a ∈ univ  ⊢ l c a * x a = l c a * y a
    by_cases z : l c a=0
    --> z : l c a = 0
    · simp [z]
    --> z : ¬l c a = 0
    rw [e a (by simp; /-> ⊢ ∃ x, ¬l x a = 0 ∧ x ∉ T -/ exact ⟨c,z,(mem_sdiff.1 m).2⟩)]
  have P (S) : 0<Z S ∧ ∀ T, (1-∑ c∈T, x c)*Z (S\T) ≤ Z S := by
    induction S using Finset.strongInduction with | H S ih =>
    --> ih : ∀ t ⊂ S, 0 < Z t ∧ ∀ (T : Finset κ), (1 - ∑ c ∈ T, x c) * Z (t \ T) ≤ Z t
    have Q (c) (m : c∈S) : (1-x c)*Z (S.erase c) ≤ Z S := by
      obtain ⟨T,-,v,s⟩ := nb c
      --> T : Finset κ;  v : Lv l T (l c);  s : ∑ c ∈ T, x c ≤ δ
      have := key (f:=fun u => 1-w c (l c⬝ᵥu)) (T:=T) (Continuous.measurable (by fun_prop)) ((integrable_const _).sub' (by simpa [W] using (Zi {c}).1)) (fun _ => sub_nonneg.2 (wb ..).2) (fun _ _ e => congr(1-w c $(v.loc e))) (S.erase c)
      --> this : ∫ (u : ι → ℝ), (1 - w c (l c ⬝ᵥ u)) * W (S.erase c) u ∂gam ι ≤ (∫ (u : ι → ℝ), 1 - w c (l c ⬝ᵥ u) ∂gam ι) * Z (S.erase c \ T)
      rw [(((Zi (S.erase c)).sub (Zi S)).to (fun u => by simp only [W,← mul_prod_erase _ _ m]; ring) rfl).2] at this
      --> this : Z (S.erase c) - Z S ≤ (∫ (u : ι → ℝ), 1 - w c (l c ⬝ᵥ u) ∂gam ι) * Z (S.erase c \ T)
      have a := Z0 (S.erase c\T); have b := x0 c
      --> a : 0 ≤ Z (S.erase c \ T);  b : 0 ≤ x c
      linear_combination this+Z (S.erase c\T)*(p c+x c*s)+x c*(ih _ (erase_ssubset m)).2 T
    constructor
    --> ⊢ 0 < Z S
    · rcases S.eq_empty_or_nonempty with rfl|⟨c,m⟩
      --> ih : ∀ t ⊂ ∅, 0 < Z t ∧ ∀ (T : Finset κ), (1 - ∑ c ∈ T, x c) * Z (t \ T) ≤ Z t
      --> Q : ∀ c ∈ ∅, (1 - x c) * Z (∅.erase c) ≤ Z ∅  ⊢ 0 < Z ∅
      · simp [Z,W]
      --> c : κ;  m : c ∈ S
      obtain ⟨T,t,-,s⟩ := nb c
      --> T : Finset κ;  t : c ∈ T;  s : ∑ c ∈ T, x c ≤ δ
      exact (mul_pos (by linarith [single_le_sum (fun c _ => x0 c) t]) (ih _ (erase_ssubset m)).1).trans_le (Q c m)
    --> ⊢ ∀ (T : Finset κ), (1 - ∑ c ∈ T, x c) * Z (S \ T) ≤ Z S
    intro T
    --> T : Finset κ
    by_cases h : Disjoint S T
    --> h : Disjoint S T
    · rw [h.sdiff_eq_left]; /-> ⊢ (1 - ∑ c ∈ T, x c) * Z S ≤ Z S -/ nlinarith [Z0 S,sum_nonneg (s:=T) fun c _ => x0 c]
    --> h : ¬Disjoint S T
    obtain ⟨c,m,t⟩ := not_disjoint_iff.1 h
    --> c : κ;  m : c ∈ S;  t : c ∈ T
    have a := (ih _ (erase_ssubset m)).2 (T.erase c)
    --> a : (1 - ∑ c ∈ T.erase c, x c) * Z (S.erase c \ T.erase c) ≤ Z (S.erase c)
    rw [sum_erase_eq_sub t,show S.erase c\T.erase c=S\T by grind] at a
    --> a : (1 - (∑ x_1 ∈ T, x x_1 - x c)) * Z (S \ T) ≤ Z (S.erase c)
    nlinarith [Q c m,x0 c,(Zi (S.erase c)).le (Zi (S\T)) (Wm (by grind))]
  refine ⟨(P univ).1,fun f S T η m i p h s a b => (key m i p h S).trans (mul_le_mul_of_nonneg_left ?_ (integral_nonneg p))⟩
  --> f : (ι → ℝ) → ℝ;  S T : Finset κ;  η : ℝ;  m : Measurable f;  i : Integrable f (gam ι)
  --> p : ∀ (u : ι → ℝ), 0 ≤ f u;  h : Loc l T f;  s : Tᶜ ⊆ S;  a : ∑ c ∈ T, x c ≤ η;  b : η < 1
  --> ⊢ Z (S \ T) ≤ (∫ (u : ι → ℝ), ∏ c, w c (l c ⬝ᵥ u) ∂gam ι) / (1 - η)
  rw [le_div_iff₀ (by linarith),show S\T=univ\T by ext c; have := @s c; simp at *; /-> c : κ;  this : c ∉ T → c ∈ S  ⊢ c ∉ T → c ∈ S -/ tauto]
  --> ⊢ Z (univ \ T) * (1 - η) ≤ ∫ (u : ι → ℝ), ∏ c, w c (l c ⬝ᵥ u) ∂gam ι
  exact le_trans (by nlinarith [Z0 (univ\T)]) ((P univ).2 T)
structure Trial (l : κ → ι → ℝ) (b x : κ → ℝ) (f : Rg (ι → ℝ)) : Prop where
  cs : HasCompactSupport f
  p : ∀ u, 0≤f u
  z : 0<II (f*f)
  ev : ∀ u, f (-u)=f u
  su : ∀ u, f u≠0 → ∀ c, l c⬝ᵥu<b c
  ex : ∀ g T η, Measurable g → Integrable g (gam ι) → (∀ u, 0≤g u) → Loc l T g → ∑ c∈T, x c≤η → η<1 → ∫ u, g u*(f*f) u ≤ (∫ u, g u ∂gam ι)*(II (f*f)/(1-η))
  k : ∀ v, II (dd v f*dd v f) ≤ (v⬝ᵥv/4+∑ c, x c*(l c⬝ᵥv)^2)*II (f*f)
theorem exTrial (l : κ → ι → ℝ) (b x : κ → ℝ) (x0 : ∀ c, 0≤x c) {δ} (d : δ<1) (nb : ∀ c, ∃ T, c∈T ∧ Lv l T (l c) ∧ ∑ c∈T, x c≤δ)
    (p : ∀ c, 0<b c-2.001 ∧ 0<l c⬝ᵥl c ∧ mills (l c⬝ᵥl c) (b c-2.001) ≤ x c*(1-δ)) (σ : κ ≃ κ) (hσ : ∀ c, l (σ c)= -l c ∧ b (σ c)=b c)
    (cp : ∃ K, IsCompact K ∧ ∀ u, (∀ c, l c⬝ᵥu<b c) → u∈K) : ∃ f, Trial l b x f := by
  obtain ⟨r,hr,jr⟩ := exRamp
  --> r : ℝ → ℝ;  hr : Ramp r 2.001;  jr : ∀ (x : ℝ), JF r x ≤ 2 * if x < 2.001 then 1 else 0
  obtain ⟨g,sg,eg,g0,pg,jg⟩ := exg
  --> g : ℝ → ℝ;  sg : Sm g;  eg : ∀ (x : ℝ), g (-x) = g x;  g0 : ∀ (x : ℝ), 0 ≤ g x
  --> pg : ∀ (x : ℝ), gaussianPDFReal 0 1 x = g x ^ 2;  jg : ∀ (x : ℝ), JF g x = 1 / 2 * g x ^ 2
  obtain ⟨K,cK,hK⟩ := cp
  --> K : Set (ι → ℝ);  cK : IsCompact K;  hK : ∀ (u : ι → ℝ), (∀ (c : κ), l c ⬝ᵥ u < b c) → u ∈ K
  have sr := hr.s; unfold Sm at sr sg
  --> sg : ContDiff ℝ (↑⊤) g;  sr : ContDiff ℝ (↑⊤) r
  have cr := sr.continuous
  --> cr : Continuous r
  let F (u : ι → ℝ) := (∏ a, g (u a))*∏ c, r (b c-l c⬝ᵥu)
  have su (u) (h : F u≠0) (c) : l c⬝ᵥu<b c := by
    contrapose! h; /-> h : b c ≤ l c ⬝ᵥ u  ⊢ F u = 0 -/ exact mul_eq_zero_of_right _ (prod_eq_zero (mem_univ c) (hr.z _ (by linarith)))
  have cs : HasCompactSupport F := .intro cK fun u h => by_contra fun n => h (hK u (su u n))
  let f := mkR F (cs.hasTemperateGrowth (by unfold F dotProduct; /-> ⊢ ContDiff ℝ ↑⊤ fun u => (∏ a, g (u a)) * ∏ c, r (b c - ∑ i, l c i * u i) -/ fun_prop))
  have fa (u) : f u=F u := rfl
  have sf : Sz f := Sz.of cs
  let B (c u) : ℝ := if b c-2.001<l c⬝ᵥu then 1 else 0
  have mB (c) : MeasurableSet {u | b c-2.001<l c⬝ᵥu} := (law (l c)).1 measurableSet_Ioi
  have iB (c) : Integrable (B c) (gam ι) := (integrable_const 1).indicator (mB c)
  have pB (c) : ∫ u, B c u ∂gam ι ≤ _ := (gtailp _ (p c).1 (p c).2.1).trans (p c).2.2
  --> pB : ∀ (c : κ), ∫ (u : ι → ℝ), B c u ∂gam ι ≤ x c * (1 - δ)
  have r2 (t) : r t^2≤1 := pow_le_one₀ (hr.b _).1 (hr.b _).2
  obtain ⟨z,L⟩ := lll l (fun c t => r (b c-t)^2) (by fun_prop) (fun _ _ => ⟨sq_nonneg _,r2 _⟩) x x0 d nb fun c =>
    (integral_mono_of_nonneg (.of_forall fun _ => sub_nonneg.2 (r2 _)) (iB c) (.of_forall fun u => by
      --> c : κ;  u : ι → ℝ  ⊢ (fun x => 1 - r (b c - l c ⬝ᵥ x) ^ 2) u ≤ B c u
      dsimp only [B]; split_ifs with h
      --> h : b c - 2.001 < l c ⬝ᵥ u  ⊢ 1 - r (b c - l c ⬝ᵥ u) ^ 2 ≤ 1
      · simp [sq_nonneg]
      --> h : ¬b c - 2.001 < l c ⬝ᵥ u  ⊢ 1 - r (b c - l c ⬝ᵥ u) ^ 2 ≤ 0
      rw [hr.o _ (by linarith)]; simp)).trans (pB c)
  --> z : 0 < ∫ (u : ι → ℝ), ∏ c, r (b c - l c ⬝ᵥ u) ^ 2 ∂gam ι
  --> L : ∀ (f : (ι → ℝ) → ℝ) (S T : Finset κ) (η : ℝ), Measurable f → Integrable f (gam ι) → (∀ (u : ι → ℝ), 0 ≤ f u) → Loc l T f → Tᶜ ⊆ S → ∑ c ∈ T, x c ≤ η → η < 1 → ∫ (u : ι → ℝ), f u * ∏ c ∈ S, r (b c - l c ⬝ᵥ u) ^ 2 ∂gam ι ≤ (∫ (u : ι → ℝ), f u ∂gam ι) * ((∫ (u : ι → ℝ), ∏ c, r (b c - l c ⬝ᵥ u) ^ 2 ∂gam ι) / (1 - η))
  have E (h : (ι → ℝ) → ℝ) : ∫ u, h u*∏ c, r (b c-l c⬝ᵥu)^2 ∂gam ι = ∫ u, h u*(f*f) u := by
    rw [gam_eq]; congr! 2; simp only [pg,prod_pow,Rg.mul_a,fa,F]; /-> x✝ : ι → ℝ  ⊢ (∏ x, g (x✝ x)) ^ 2 * (h x✝ * (∏ x, r (b x - l x ⬝ᵥ x✝)) ^ 2) = h x✝ * (((∏ x, g (x✝ x)) * ∏ c, r (b c - l c ⬝ᵥ x✝)) * ((∏ x, g (x✝ x)) * ∏ c, r (b c - l c ⬝ᵥ x✝))) -/ ring
  have Z := E fun _ => 1
  --> Z : ∫ (u : ι → ℝ), 1 * ∏ c, r (b c - l c ⬝ᵥ u) ^ 2 ∂gam ι = ∫ (u : ι → ℝ), 1 * (f * f) u
  simp only [one_mul,← (sf.l f).eq] at Z
  --> Z : ∫ (u : ι → ℝ), ∏ c, r (b c - l c ⬝ᵥ u) ^ 2 ∂gam ι = II (f * f)
  rw [Z] at z L
  --> z : 0 < II (f * f)
  --> L : ∀ (f_1 : (ι → ℝ) → ℝ) (S T : Finset κ) (η : ℝ), Measurable f_1 → Integrable f_1 (gam ι) → (∀ (u : ι → ℝ), 0 ≤ f_1 u) → Loc l T f_1 → Tᶜ ⊆ S → ∑ c ∈ T, x c ≤ η → η < 1 → ∫ (u : ι → ℝ), f_1 u * ∏ c ∈ S, r (b c - l c ⬝ᵥ u) ^ 2 ∂gam ι ≤ (∫ (u : ι → ℝ), f_1 u ∂gam ι) * (II (f * f) / (1 - η))
  refine ⟨f,cs,fun u => mul_nonneg (prod_nonneg fun _ _ => g0 _) (prod_nonneg fun _ _ => (hr.b _).1),z,fun u => ?_,su,fun h T η a b c d => E h ▸ L h univ T η a b c d (subset_univ _),fun v => ?_⟩
  --> u : ι → ℝ  ⊢ f (-u) = f u
  · simp only [fa,F,Pi.neg_apply,eg]; congr 1; /-> ⊢ ∏ c, r (b c - l c ⬝ᵥ -u) = ∏ c, r (b c - l c ⬝ᵥ u) -/ exact Fintype.prod_equiv σ _ _ (by simp [hσ])
  --> v : ι → ℝ  ⊢ II ((dd v) f * (dd v) f) ≤ (v ⬝ᵥ v / 4 + ∑ c, x c * (l c ⬝ᵥ v) ^ 2) * II (f * f)
  have i (c) := hi (bdI (Integrable.fintype_prod fun _ : ι => integrable_gaussianPDFReal 0 1) (g:=fun u => B c u*∏ c∈univ.erase c, r (b c-l c⬝ᵥu)^2) ((measurable_const.indicator (mB c)).mul (Continuous.measurable (by fun_prop))) 1 fun u => by
    --> c : κ;  u : ι → ℝ  ⊢ |B c u * ∏ c ∈ univ.erase c, r (b c - l c ⬝ᵥ u) ^ 2| ≤ 1
    dsimp only [B]; split_ifs
    --> h✝ : b c - 2.001 < l c ⬝ᵥ u  ⊢ |1 * ∏ c ∈ univ.erase c, r (b c - l c ⬝ᵥ u) ^ 2| ≤ 1
    · rw [one_mul,abs_of_nonneg (by positivity)]; /-> ⊢ ∏ c ∈ univ.erase c, r (b c - l c ⬝ᵥ u) ^ 2 ≤ 1 -/ exact prod_le_one (fun _ _ => sq_nonneg _) fun _ _ => r2 _
    --> h✝ : ¬b c - 2.001 < l c ⬝ᵥ u  ⊢ |0 * ∏ c ∈ univ.erase c, r (b c - l c ⬝ᵥ u) ^ 2| ≤ 1
    simp)
  --> i : ∀ (c : κ), HI (Measure.pi fun x => ℙ) (fun x => (∏ i, gaussianPDFReal 0 1 (x i)) * (B c x * ∏ c ∈ univ.erase c, r (b c - l c ⬝ᵥ x) ^ 2)) (∫ (x : ι → ℝ), (∏ i, gaussianPDFReal 0 1 (x i)) * (B c x * ∏ c ∈ univ.erase c, r (b c - l c ⬝ᵥ x) ^ 2) ∂Measure.pi fun x => ℙ)
  have s : Sz (dd v f*dd v f-f*dd v (dd v f)) := by sz
  have := (hi s.int).le (((hi (sf.l f).int).mul (v⬝ᵥv/2)).add (HI.all fun c => (i c).mul (2*(l c⬝ᵥv)^2))) fun u => by
    --> u : ι → ℝ
    --> ⊢ ((dd v) f * (dd v) f - f * (dd v) ((dd v) f)) u ≤ v ⬝ᵥ v / 2 * (f * f) u + ∑ i, 2 * (l i ⬝ᵥ v) ^ 2 * ((∏ i, gaussianPDFReal 0 1 (u i)) * (B i u * ∏ c ∈ univ.erase i, r (b c - l c ⬝ᵥ u) ^ 2))
    have D (f : Rg (ι → ℝ)) : deriv (fun t : ℝ => f (u+t•v)) = fun t => dd v f (u+t•v) := funext fun t => ((f.diff _).hasFDerivAt.comp_hasDerivAt t (((hasDerivAt_id' t).smul_const v).const_add u)).deriv.trans (by simp [dd_a])
    have e : (dd v f*dd v f-f*dd v (dd v f)) u = JF (fun t => f (u+t•v)) 0 := by simp [JF,D,sq]
    have e' (t : ℝ) : f (u+t•v) = (∏ a, g (u a+t*v a))*∏ c, r (b c-l c⬝ᵥu+t* -(l c⬝ᵥv)) := by simp [fa,F,sub_add_eq_sub_sub,← sub_eq_add_neg]
    rw [e,funext e',JF_mul,JF_prod,JF_prod]
    --> ⊢ (∑ c, JF (fun x => g (u c + x * v c)) 0 * ∏ d ∈ univ.erase c, g (u d + 0 * v d) ^ 2) * (∏ c, r (b c - l c ⬝ᵥ u + 0 * -(l c ⬝ᵥ v))) ^ 2 + (∏ a, g (u a + 0 * v a)) ^ 2 * ∑ c, JF (fun x => r (b c - l c ⬝ᵥ u + x * -(l c ⬝ᵥ v))) 0 * ∏ d ∈ univ.erase c, r (b d - l d ⬝ᵥ u + 0 * -(l d ⬝ᵥ v)) ^ 2 ≤ …
    · simp only [JF_aff sg,JF_aff sr,jg,zero_mul,add_zero,pg]; apply add_le_add
      --> ⊢ (∑ x, v x ^ 2 * (1 / 2 * g (u x) ^ 2) * ∏ x ∈ univ.erase x, g (u x) ^ 2) * (∏ x, r (b x - l x ⬝ᵥ u)) ^ 2 ≤ v ⬝ᵥ v / 2 * (f * f) u
      · simp only [mul_assoc,fun a => mul_prod_erase univ (fun a => g (u a)^2) (mem_univ a),← sum_mul]
        --> ⊢ (∑ i, v i ^ 2) * (1 / 2 * ((∏ x, g (u x) ^ 2) * (∏ x, r (b x - l x ⬝ᵥ u)) ^ 2)) ≤ v ⬝ᵥ v / 2 * (f * f) u
        rw [prod_pow,show v⬝ᵥv=∑ a, v a^2 by simp [dotProduct,sq]]; simp only [Rg.mul_a,fa,F]; /-> ⊢ (∑ i, v i ^ 2) * (1 / 2 * ((∏ x, g (u x)) ^ 2 * (∏ x, r (b x - l x ⬝ᵥ u)) ^ 2)) ≤ (∑ i, v i ^ 2) / 2 * (((∏ x, g (u x)) * ∏ x, r (b x - l x ⬝ᵥ u)) * ((∏ x, g (u x)) * ∏ x, r (b x - l x ⬝ᵥ u))) -/ linarith
      --> ⊢ (∏ x, g (u x)) ^ 2 * ∑ x, (-(l x ⬝ᵥ v)) ^ 2 * JF r (b x - l x ⬝ᵥ u) * ∏ x ∈ univ.erase x, r (b x - l x ⬝ᵥ u) ^ 2 ≤ ∑ x, 2 * (l x ⬝ᵥ v) ^ 2 * ((∏ x, g (u x) ^ 2) * (B x u * ∏ x ∈ univ.erase x, r (b x - l x ⬝ᵥ u) ^ 2))
      rw [mul_sum]; gcongr 1 with c
      --> c : κ;  a✝ : c ∈ univ
      --> ⊢ (∏ x, g (u x)) ^ 2 * ((-(l c ⬝ᵥ v)) ^ 2 * JF r (b c - l c ⬝ᵥ u) * ∏ x ∈ univ.erase c, r (b x - l x ⬝ᵥ u) ^ 2) ≤ 2 * (l c ⬝ᵥ v) ^ 2 * ((∏ x, g (u x) ^ 2) * (B c u * ∏ x ∈ univ.erase c, r (b x - l x ⬝ᵥ u) ^ 2))
      grw [jr]; simp only [B,prod_pow,sub_lt_comm (a:=b c) (c:=2.001)]; /-> ⊢ (∏ x, g (u x)) ^ 2 * ((-(l c ⬝ᵥ v)) ^ 2 * (2 * if b c - 2.001 < l c ⬝ᵥ u then 1 else 0) * (∏ x ∈ univ.erase c, r (b x - l x ⬝ᵥ u)) ^ 2) ≤ 2 * (l c ⬝ᵥ v) ^ 2 * ((∏ x, g (u x)) ^ 2 * ((if b c - 2.001 < l c ⬝ᵥ u then 1 else 0) * (∏ x ∈ univ.erase c, r (b x - l x ⬝ᵥ u)) ^ 2)) -/ linarith
    --> ⊢ ∀ (c : κ), Sm fun x => r (b c - l c ⬝ᵥ u + x * -(l c ⬝ᵥ v))
    all_goals unfold Sm; fun_prop
  --> this : ∫ (x : ι → ℝ), ((dd v) f * (dd v) f - f * (dd v) ((dd v) f)) x ≤ (v ⬝ᵥ v / 2 * ∫ (x : ι → ℝ), (f * f) x) + ∑ i, 2 * (l i ⬝ᵥ v) ^ 2 * ∫ (x : ι → ℝ), (∏ i, gaussianPDFReal 0 1 (x i)) * (B i x * ∏ c ∈ univ.erase i, r (b c - l c ⬝ᵥ x) ^ 2) ∂Measure.pi fun x => ℙ
  rw [← s.eq,map_sub,sf.parts _ v,← (sf.l f).eq] at this
  --> this : II ((dd v) f * (dd v) f) - -II ((dd v) f * (dd v) f) ≤ v ⬝ᵥ v / 2 * II (f * f) + …
  have := this.trans (add_le_add le_rfl (sum_le_sum (g:=fun c => x c*(l c⬝ᵥv)^2*(2*II (f*f))) fun c _ => by
    --> c : κ;  x✝ : c ∈ univ
    --> ⊢ (2 * (l c ⬝ᵥ v) ^ 2 * ∫ (x : ι → ℝ), (∏ i, gaussianPDFReal 0 1 (x i)) * (B c x * ∏ c ∈ univ.erase c, r (b c - l c ⬝ᵥ x) ^ 2) ∂Measure.pi fun x => ℙ) ≤ x c * (l c ⬝ᵥ v) ^ 2 * (2 * II (f * f))
    obtain ⟨T,m,t,s⟩ := nb c
    --> T : Finset κ;  m : c ∈ T;  t : Lv l T (l c);  s : ∑ c ∈ T, x c ≤ δ
    have := sub_pos.2 d
    --> this : 0 < 1 - δ
    rw [← volume_pi,← gam_eq]
    --> ⊢ 2 * (l c ⬝ᵥ v) ^ 2 * ∫ (u : ι → ℝ), B c u * ∏ c ∈ univ.erase c, r (b c - l c ⬝ᵥ u) ^ 2 ∂gam ι ≤ …
    grw [L (B c) (univ.erase c) T δ (measurable_const.indicator (mB c)) (iB c) (fun u => by positivity) (fun _ _ e => by have := t.loc e; dsimp only at this; simp only [B,this]) (by intro a; simp; grind) s d,pB]
    --> ⊢ 2 * (l c ⬝ᵥ v) ^ 2 * (x c * (1 - δ) * (II (f * f) / (1 - δ))) ≤ x c * (l c ⬝ᵥ v) ^ 2 * (2 * II (f * f))
    field_simp; /-> ⊢ (l c ⬝ᵥ v) ^ 2 * x c ≤ (l c ⬝ᵥ v) ^ 2 * x c -/ rfl))
  --> this : … ≤ v ⬝ᵥ v / 2 * II (f * f) + ∑ i, x i * (l i ⬝ᵥ v) ^ 2 * (2 * II (f * f))
  rw [← sum_mul] at this; /-> this : … ≤ v ⬝ᵥ v / 2 * II (f * f) + (∑ i, x i * (l i ⬝ᵥ v) ^ 2) * (2 * II (f * f)) -/ linarith
namespace Trial
variable {l : κ → ι → ℝ} {b x f} (h : Trial l b x f)
include h
lemma i {g : (ι → ℝ) → ℝ} (c : Continuous g) : HV (fun u => g u*(f*f) u) (∫ u, g u*(f*f) u) := hi (Continuous.integrable_of_hasCompactSupport (by fun_prop) (HasCompactSupport.mul_left h.cs.mul_left))
lemma one : HV (f*f) (II (f*f)) := ⟨((Sz.of h.cs).l f).int,((Sz.of h.cs).l f).eq.symm⟩
lemma m1 (v) : HV (fun u => (v⬝ᵥu)*(f*f) u) 0 := (h.i (g:=(v⬝ᵥ·)) (by fun_prop)).to (fun _ => rfl) (by
  --> ⊢ ∫ (u : ι → ℝ), v ⬝ᵥ u * (f * f) u = 0
  have := integral_neg_eq_self (fun u => (v⬝ᵥu)*(f*f) u) volume
  --> this : ∫ (x : ι → ℝ), v ⬝ᵥ -x * (f * f) (-x) = ∫ (x : ι → ℝ), v ⬝ᵥ x * (f * f) x
  simp [h.ev,integral_neg] at this ⊢; /-> this : -∫ (a : ι → ℝ), v ⬝ᵥ a * (f a * f a) = ∫ (x : ι → ℝ), v ⬝ᵥ x * (f x * f x)  ⊢ ∫ (u : ι → ℝ), v ⬝ᵥ u * (f u * f u) = 0 -/ linarith)
lemma m2 (v) : (v⬝ᵥv-4*∑ c, x c*(l c⬝ᵥv)^2)*II (f*f) ≤ ∫ u, (v⬝ᵥu)^2*(f*f) u := by
  let L := (dotProductBilin ℝ ℝ v).toContinuousLinearMap
  let g := mkR L L.hasTemperateGrowth
  have ga (u) : g u=v⬝ᵥu := rfl
  have d : dd v g=CC (v⬝ᵥv) := by ext u; /-> u : ι → ℝ  ⊢ ((dd v) g) u = (CC (v ⬝ᵥ v)) u -/ exact congr($(L.fderiv (x:=u)) v)
  have s := Sz.of h.cs
  --> s : Sz f
  have a := (s.d v).amgm (s.l g) (-2)
  --> a : 2 * -2 * II ((dd v) f * (g * f)) ≤ (-2) ^ 2 * II ((dd v) f * (dd v) f) + II (g * f * (g * f))
  have b := ((s.l f).r g).div v
  --> h : Trial l b✝ x f;  b : II ((dd v) (f * f * g)) = 0
  rw [show dd v (f*f*g) = CC (v⬝ᵥv)*(f*f)+CC 2*(dd v f*(g*f)) by ext; simp [d]; ring,map_add,II_C,II_C] at b
  --> b : v ⬝ᵥ v * II (f * f) + 2 * II ((dd v) f * (g * f)) = 0
  have : II (g*f*(g*f)) = ∫ u, (v⬝ᵥu)^2*(f*f) u := by rw [((s.l _).l _).eq]; congr! 2; simp [ga]; /-> ⊢ v ⬝ᵥ x✝ * f x✝ * (v ⬝ᵥ x✝ * f x✝) = (v ⬝ᵥ x✝) ^ 2 * (f x✝ * f x✝) -/ ring
  linarith [h.k v]
lemma pair {T v w η a K} (r : Space) (a0 : 0<a) (hv : Lv l T v) (hw : Lv l T w) (s : ∑ c∈T, x c≤η) (e : η<1) (k : (1/(1-η)-1)*(v⬝ᵥv+w⬝ᵥw)+4*(∑ c, x c*(l c⬝ᵥv)^2+∑ c, x c*(l c⬝ᵥw)^2) ≤ K) :
    ∫ u, G a (r+V2 v w u)*(f*f) u ≤ (1/(1-η)*EG (v⬝ᵥv) (v⬝ᵥw) (w⬝ᵥw) (r 0) (r 1) a+(K*a-(1/(1-η)-1))*G a r)*II (f*f) := by
  have g := gft v w r a0
  --> g : HI (gam ι) (fun u => ft a r (V2 v w u)) (EG (v ⬝ᵥ v) (v ⬝ᵥ w) (w ⬝ᵥ w) (r.ofLp 0) (r.ofLp 1) a - G a r * (1 - a * (v ⬝ᵥ v + w ⬝ᵥ w)))
  have A := h.ex _ T η (Continuous.measurable (by unfold ft; fun_prop)) g.1 (fun _ => ft0 ..) (fun _ _ e => congr(ft a r !₂[$(hv.loc e),$(hw.loc e)])) s e
  --> A : ∫ (u : ι → ℝ), ft a r (V2 v w u) * (f * f) u ≤ (∫ (u : ι → ℝ), ft a r (V2 v w u) ∂gam ι) * (II (f * f) / (1 - η))
  rw [g.2,(((h.i (g:=fun u => G a (r+V2 v w u)) (by fun_prop)).sub ((h.one.sub (((((h.m1 v).mul (2*r 0)).add ((h.m1 w).mul (2*r 1))).add ((h.i (g:=fun u => (v⬝ᵥu)^2) (by fun_prop)).add (h.i (g:=fun u => (w⬝ᵥu)^2) (by fun_prop)))).mul a)).mul (G a r))).to (fun u => by simp [ft,V2]; ring) rfl).2] at A
  --> A : (∫ (u : ι → ℝ), G a (r + V2 v w u) * (f * f) u) - G a r * (II (f * f) - a * (2 * r.ofLp 0 * 0 + 2 * r.ofLp 1 * 0 + ((∫ (u : ι → ℝ), (v ⬝ᵥ u) ^ 2 * (f * f) u) + ∫ (u : ι → ℝ), (w ⬝ᵥ u) ^ 2 * (f * f) u))) ≤ (EG (v ⬝ᵥ v) (v ⬝ᵥ w) (w ⬝ᵥ w) (r.ofLp 0) (r.ofLp 1) a - G a r * (1 - a * (v ⬝ᵥ v + w ⬝ᵥ w))) * (II (f * f) / (1 - η))
  have := G_pos a r; have := h.z
  --> this✝ : 0 < G a r;  this : 0 < II (f * f)
  linear_combination A+G a r*a*(h.m2 v+h.m2 w+II (f*f)*k)
end Trial
end
end
section
open MeasureTheory Real Finset Topology
noncomputable section
variable {N : ℕ}
lemma coul_sy (n) (σ : Equiv.Perm (Fin N)) (x : Cf N) : coulomb n (x ∘ σ) = coulomb n x := by
  have p (x : Cf N) := pairs (fun i j => 1/‖x i-x j‖) fun _ _ => by rw [norm_sub_rev]
  --> p : ∀ (x : Cf N), ∑ i, ∑ j, 1 / ‖x i - x j‖ = 2 * ∑ i, ∑ j < i, 1 / ‖x i - x j‖ + ∑ i, 1 / ‖x i - x i‖
  have e : ∑ i, ∑ j, 1/‖x (σ i)-x (σ j)‖ = ∑ i, ∑ j, 1/‖x i-x j‖ := Fintype.sum_equiv σ _ _ fun _ => Fintype.sum_equiv σ _ _ fun _ => rfl
  rw [p,p] at e; simp only [sub_self] at e
  --> e : 2 * ∑ i, ∑ j < i, 1 / ‖x (σ i) - x (σ j)‖ + ∑ x, 1 / ‖0‖ = 2 * ∑ i, ∑ j < i, 1 / ‖x i - x j‖ + ∑ x, 1 / ‖0‖
  simp only [coulomb,Function.comp,Equiv.sum_comp σ (fun i => background n (x i))]; /-> ⊢ ∑ x_1, ∑ x_2 < x_1, 1 / ‖x (σ x_1) - x (σ x_2)‖ - ∑ i, background n (x i) + (∫ (t : Fin 2 → ℝ) in Set.Icc 0 fun x => ↑n, background n (∑ k, t k • edge k)) / 2 = ∑ i, ∑ j < i, 1 / ‖x i - x j‖ - ∑ i, background n (x i) + (∫ (t : Fin 2 → ℝ) in Set.Icc 0 fun x => ↑n, background n (∑ k, t k • edge k)) / 2 -/ linarith
lemma KKhv {f : Rg (Cf N)} (h : Sz f) : HV (fun x => ∑ i, ∑ m, dp i (e2 m) f x^2) (KK f f) := by
  simp only [sq]; /-> ⊢ HV (fun x => ∑ x_1, ∑ x_2, ((dp x_1 (e2 x_2)) f) x * ((dp x_1 (e2 x_2)) f) x) (KK f f) -/ exact HI.all fun i => HI.all fun m => ((h.dp i (e2 m)).l (dp i (e2 m) f)).hv
theorem antisym {n L} (cl : ∀ ψ, IsState N (N/2) ψ → L≤energy (coulomb n) ψ) {f : Rg (Cf N)} (cs : HasCompactSupport f) (p : ∀ x, 0≤f x) (z : 0<II (f*f))
    (un : ∀ (σ : Equiv.Perm (Fin N)) (x : Cf N), (∀ i, (σ i).val<N/2 ↔ i.val<N/2) → f x≠0 → f (x ∘ σ)≠0 → σ=1) : L*II (f*f) ≤ KK f f/2+∫ x, coulomb n x*(f*f) x := by
  let H : Finset (Equiv.Perm (Fin N)) := {σ | ∀ i, (σ i).val<N/2 ↔ i.val<N/2}
  have mH (σ) : σ∈H ↔ ∀ i, (σ i).val<N/2 ↔ i.val<N/2 := by simp [H]
  have H0 : 0<H.card := card_pos.2 ⟨1,by simp [mH]⟩
  obtain ⟨c,hc⟩ : ∃ c : ℝ, c^2=1/(H.card*II (f*f)) := ⟨√_,sq_sqrt (by positivity)⟩
  let s (σ : Equiv.Perm (Fin N)) : ℝ := c*(σ.sign:ℤ)
  let g := ∑ σ∈H, s σ•pb f (sw σ).toContinuousLinearMap
  have key (x : Cf N) (a : Equiv.Perm (Fin N) → ℝ) (h : ∀ σ : Equiv.Perm (Fin N), f (x ∘ σ)=0 → a σ=0) : (∑ σ∈H, s σ*a σ)^2 = ∑ σ∈H, c^2*a σ^2 := by
    rw [sq,sum_mul_sum]; refine sum_congr rfl fun σ m => ?_
    --> σ : Equiv.Perm (Fin N);  m : σ ∈ H  ⊢ ∑ j ∈ H, s σ * a σ * (s j * a j) = c ^ 2 * a σ ^ 2
    rw [sum_eq_single_of_mem σ m]
    --> ⊢ s σ * a σ * (s σ * a σ) = c ^ 2 * a σ ^ 2
    · rcases Int.units_eq_one_or σ.sign with h|h <;> simp [s,h] <;> ring
    --> ⊢ ∀ b ∈ H, b ≠ σ → s σ * a σ * (s b * a b) = 0
    intro τ t ne
    --> τ : Equiv.Perm (Fin N);  t : τ ∈ H;  ne : τ ≠ σ  ⊢ s σ * a σ * (s τ * a τ) = 0
    by_contra k
    --> k : ¬s σ * a σ * (s τ * a τ) = 0  ⊢ False
    refine ne (inv_mul_eq_one.1 (un (σ⁻¹*τ) (x ∘ σ) (fun i => ?_) (fun e => k (by simp [h σ e])) fun e => k (by simp [h τ (by simpa [Function.comp_def] using e)]))).symm
    --> i : Fin N  ⊢ ↑((σ⁻¹ * τ) i) < N / 2 ↔ ↑i < N / 2
    rw [← (mH _).1 m]; /-> ⊢ ↑(σ ((σ⁻¹ * τ) i)) < N / 2 ↔ ↑i < N / 2 -/ simpa using (mH _).1 t i
  have g2 (x) : g x^2 = ∑ σ∈H, c^2*f (x ∘ σ)^2 := by simpa [g] using key x _ fun _ h => h
  have av {F : Cf N → ℝ} {a} (h : HV F a) : ∫ x : Cf N, ∑ σ∈H, c^2*F (x ∘ σ) = a/II (f*f) := by
    rw [(HI.sum H fun σ _ => (h.mp (mp_sw σ)).mul (c^2)).2,hc]; simp; /-> ⊢ ↑(#H) * ((II (f * f))⁻¹ * (↑(#H))⁻¹ * a) = a / II (f * f) -/ field_simp
  have sf := Sz.of cs
  --> sf : Sz f
  have := cl g ⟨g.sm,sum_induction _ (fun f : Rg (Cf N) => HasCompactSupport f) (fun _ _ a b => a.add b) .zero fun σ _ => (cs.comp_homeomorph (sw σ).toHomeomorph).mul_left (f:=fun _ => s σ),fun i j a b x => by
    --> i j : Fin N;  a : i ≠ j;  b : ↑i < N / 2 ↔ ↑j < N / 2;  x : Fin N → Space
    --> ⊢ g (x ∘ ⇑(Equiv.swap i j)) = -g x
    simp only [g,Rg.sum_a,← sum_neg_distrib]
    --> ⊢ ∑ i_1 ∈ H, (s i_1 • pb f ↑(sw i_1)) (x ∘ ⇑(Equiv.swap i j)) = ∑ x_1 ∈ H, -(s x_1 • pb f ↑(sw x_1)) x
    refine sum_equiv (Equiv.mulLeft (Equiv.swap i j)) (fun σ => ?_) (by simp [s,a,Function.comp_assoc])
    --> σ : Equiv.Perm (Fin N)  ⊢ σ ∈ H ↔ (Equiv.mulLeft (Equiv.swap i j)) σ ∈ H
    simp only [mH]; refine forall_congr' fun k => ?_
    --> k : Fin N
    --> ⊢ (↑(σ k) < N / 2 ↔ ↑k < N / 2) ↔ (↑(((Equiv.mulLeft (Equiv.swap i j)) σ) k) < N / 2 ↔ ↑k < N / 2)
    simp [Equiv.swap_apply_def]; grind,by simp only [g2]; rw [← div_self z.ne',← av (sf.l f).hv]; /-> ⊢ ∫ (x : Fin N → Space), ∑ σ ∈ H, c ^ 2 * f (x ∘ ⇑σ) ^ 2 = ∫ (x : Cf N), ∑ σ ∈ H, c ^ 2 * (f * f) (x ∘ ⇑σ) -/ simp [sq]⟩
  --> this : L ≤ energy (coulomb n) ⇑g
  rw [← le_div_iff₀ z,add_div,div_right_comm,← av (KKhv sf),← av (hi (coulI n (f*f).cont cs.mul_left))]
  --> ⊢ L ≤ (∫ (x : Cf N), ∑ σ ∈ H, c ^ 2 * ∑ i, ∑ m, ((dp i (e2 m)) f) (x ∘ ⇑σ) ^ 2) / 2 + ∫ (x : Cf N), ∑ σ ∈ H, c ^ 2 * (coulomb n (x ∘ ⇑σ) * (f * f) (x ∘ ⇑σ))
  refine this.trans_eq ?_
  --> ⊢ energy (coulomb n) ⇑g = …
  rw [energy,kinetic,one_div_mul_eq_div]; congr 1
  --> ⊢ (∫ (x : Fin N → Space), ∑ i, ∑ k, (fderiv ℝ (⇑g) x) (Pi.single i (EuclideanSpace.single k 1)) ^ 2) / 2 = …
  · congr! 3 with x
    --> x : Fin N → Space
    --> ⊢ ∑ i, ∑ k, (fderiv ℝ (⇑g) x) (Pi.single i (EuclideanSpace.single k 1)) ^ 2 = ∑ σ ∈ H, c ^ 2 * ∑ i, ∑ m, ((dp i (e2 m)) f) (x ∘ ⇑σ) ^ 2
    have this (i m) : dp i (e2 m) g x^2 = ∑ σ∈H, c^2*dp (σ.symm i) (e2 m) f (x ∘ σ)^2 := by
      rw [← key x]
      --> ⊢ ((dp i (e2 m)) g) x ^ 2 = (∑ σ ∈ H, s σ * ((dp ((Equiv.symm σ) i) (e2 m)) f) (x ∘ ⇑σ)) ^ 2
      · simp [g,dp,single_sw]
      --> ⊢ ∀ (σ : Equiv.Perm (Fin N)), f (x ∘ ⇑σ) = 0 → ((dp ((Equiv.symm σ) i) (e2 m)) f) (x ∘ ⇑σ) = 0
      intro σ h; rw [dp,dd_a,IsLocalMin.fderiv_eq_zero (.of_forall fun y => h ▸ p y)]; /-> σ : Equiv.Perm (Fin N);  h : f (x ∘ ⇑σ) = 0  ⊢ 0 (Pi.single ((Equiv.symm σ) i) (e2 m)) = 0 -/ rfl
    change ∑ i, ∑ m, dp i (e2 m) g x^2 = _
    --> ⊢ ∑ i, ∑ m, ((dp i (e2 m)) g) x ^ 2 = ∑ σ ∈ H, c ^ 2 * ∑ i, ∑ m, ((dp i (e2 m)) f) (x ∘ ⇑σ) ^ 2
    simp only [this,mul_sum,sum_comm (t:=H)]
    --> ⊢ ∑ y ∈ H, ∑ x_1, ∑ x_2, c ^ 2 * ((dp ((Equiv.symm y) x_1) (e2 x_2)) f) (x ∘ ⇑y) ^ 2 = ∑ x_1 ∈ H, ∑ x_2, ∑ i, c ^ 2 * ((dp x_2 (e2 i)) f) (x ∘ ⇑x_1) ^ 2
    exact sum_congr rfl fun σ _ => Fintype.sum_equiv σ.symm _ _ fun _ => rfl
  --> ⊢ ∫ (x : Fin N → Space), coulomb n x * g x ^ 2 = …
  · congr! 2; simp only [g2,mul_sum,coul_sy,Rg.mul_a]; congr! 1; /-> x✝¹ : Fin N → Space;  x✝ : Equiv.Perm (Fin N);  a✝ : x✝ ∈ H  ⊢ coulomb n x✝¹ * (c ^ 2 * f (x✝¹ ∘ ⇑x✝) ^ 2) = c ^ 2 * (coulomb n x✝¹ * (f (x✝¹ ∘ ⇑x✝) * f (x✝¹ ∘ ⇑x✝))) -/ ring
lemma ddiff {s : ℝ} (p : 0< s) (l : s≤1e-18) (a u v : Space) (hu : ‖u‖≤400) (hv : ‖v‖≤400) :
    G (s^2) (a+(u+v))-G (s^2) (a+u)-(G (s^2) (a+v)-G (s^2) a) ≤ 3e9*s^2*G (s^2/2) a := by
  let P (w : Space) := -(s^2*(2*inner ℝ a w+‖w‖^2))
  have e (w) : G (s^2) (a+w) = G (s^2) a*exp (P w) := by simp only [G,← exp_add,norm_add_sq_real,P]; /-> ⊢ rexp (-s ^ 2 * (‖a‖ ^ 2 + 2 * inner ℝ a w + ‖w‖ ^ 2)) = rexp (-s ^ 2 * ‖a‖ ^ 2 + -(s ^ 2 * (2 * inner ℝ a w + ‖w‖ ^ 2))) -/ ring_nf
  have b : |P (u+v)| ≤ 1600*s*(s*‖a‖+1) := by
    simp only [P,abs_neg,abs_mul]; grw [abs_add_le,abs_mul,abs_real_inner_le_norm]; simp only [abs_pow,abs_norm]; grw [norm_add_le,hu,hv]; simp; /-> ⊢ s ^ 2 * (2 * (‖a‖ * (400 + 400)) + (400 + 400) ^ 2) ≤ 1600 * s * (s * ‖a‖ + 1) -/ nlinarith
  have b1 : |P (u+v)| ≤ s*‖a‖+1 := b.trans (mul_le_of_le_one_left (by positivity) (by linarith))
  grw [add_one_le_exp] at b
  --> b : |P (u + v)| ≤ 1600 * s * rexp (s * ‖a‖)
  have t (x : ℝ) : exp x ≤ 1+x+|x|^2*exp |x| := by
    have := (Complex.re_le_norm _).trans (Complex.norm_exp_sub_sum_le_norm_mul_exp x 2)
    --> this : (Complex.exp ↑x - ∑ m ∈ range 2, ↑x ^ m / ↑m.factorial).re ≤ ‖↑x‖ ^ 2 * rexp ‖↑x‖
    simp [sum_range_succ,Complex.exp_ofReal_re] at this ⊢; /-> this : rexp x ≤ x ^ 2 * rexp |x| + (1 + x)  ⊢ rexp x ≤ 1 + x + x ^ 2 * rexp |x| -/ linarith
  have t := (t (P (u+v))).trans (show _ ≤ 1+P (u+v)+1600^2*s^2*exp (3*(s*‖a‖)+1) by
    rw [show 3*(s*‖a‖)+1=s*‖a‖+s*‖a‖+(s*‖a‖+1) by ring,exp_add,exp_add]; nth_grw 1 [b]; grw [b1]; /-> ⊢ 1 + P (u + v) + (1600 * s * rexp (s * ‖a‖)) ^ 2 * rexp (s * ‖a‖ + 1) ≤ 1 + P (u + v) + 1600 ^ 2 * s ^ 2 * (rexp (s * ‖a‖) * rexp (s * ‖a‖) * rexp (s * ‖a‖ + 1)) -/ linarith)
  --> t : rexp (P (u + v)) ≤ 1 + P (u + v) + 1600 ^ 2 * s ^ 2 * rexp (3 * (s * ‖a‖) + 1)
  have c : -inner ℝ u v ≤ 400*400 := by grw [neg_le_abs,abs_real_inner_le_norm,hu,hv]
  have q : P (u+v)=P u+P v-2*s^2*inner ℝ u v := by simp only [P,norm_add_sq_real,inner_add_right]; /-> ⊢ -(s ^ 2 * (2 * (inner ℝ a u + inner ℝ a v) + (‖u‖ ^ 2 + 2 * inner ℝ u v + ‖v‖ ^ 2))) = -(s ^ 2 * (2 * inner ℝ a u + ‖u‖ ^ 2)) + -(s ^ 2 * (2 * inner ℝ a v + ‖v‖ ^ 2)) - 2 * s ^ 2 * inner ℝ u v -/ ring
  have g := G_pos (s^2) a
  --> g : 0 < G (s ^ 2) a
  have o : 1≤exp (3*(s*‖a‖)+1) := one_le_exp (by positivity)
  have k : G (s^2) a*exp (3*(s*‖a‖)+1) ≤ 3^6*G (s^2/2) a := by
    unfold G; grw [← show exp 1^6≤3^6 by grw [exp_one_lt_three]]; simp only [← exp_nat_mul,← exp_add,exp_le_exp]; push_cast; /-> ⊢ -s ^ 2 * ‖a‖ ^ 2 + (3 * (s * ‖a‖) + 1) ≤ 6 * 1 + -(s ^ 2 / 2) * ‖a‖ ^ 2 -/ nlinarith [sq_nonneg (s*‖a‖-3)]
  simp only [e]
  --> ⊢ G (s ^ 2) a * rexp (P (u + v)) - G (s ^ 2) a * rexp (P u) - (G (s ^ 2) a * rexp (P v) - G (s ^ 2) a) ≤ 3e9 * s ^ 2 * G (s ^ 2 / 2) a
  linear_combination G (s^2) a*(t+q+2*s^2*c+add_one_le_exp (P u)+add_one_le_exp (P v)+320000*s^2*o)+2880000*s^2*k+(3000000000-2880000*729)*s^2*(G_pos (s^2/2) a).le
def zt {n} (p : Fin n × Fin n) : T2 := ![p.1,p.2]
lemma cells {n} (h : 0<n) : ∃ I : T2 → Fin n × Fin n, Measurable I ∧ (∀ t∈Om n, ‖Ep (zt (I t))-Ep t‖≤200) ∧ ∀ f : _ → ℝ, HI (volume.restrict (Om n)) (fun t => f (I t)) (∑ p, f p) := by
  let c (t : ℝ) : Fin n := ⟨min ⌊t⌋₊ (n-1),by omega⟩
  have mc : Measurable c := (measurable_from_nat (f:=fun k => (⟨min k (n-1),by omega⟩ : Fin n))).comp Nat.measurable_floor
  have b (t : ℝ) (p : 0≤t) (q : t≤n) : (c t:ℝ)≤t ∧ t≤(c t:ℝ)+1 := by
    simp only [c,Nat.cast_min,Nat.cast_pred h]; have := Nat.floor_le p; have := Nat.lt_floor_add_one t; /-> this✝ : ↑⌊t⌋₊ ≤ t;  this : t < ↑⌊t⌋₊ + 1  ⊢ min (↑⌊t⌋₊) (↑n - 1) ≤ t ∧ t ≤ min (↑⌊t⌋₊) (↑n - 1) + 1 -/ grind
  let I (t : T2) := (c (t 0),c (t 1))
  have m : Measurable I := by fun_prop
  have B (t) (h : t∈Om n) (k) : zt (I t) k≤t k ∧ t k≤zt (I t) k+1 := by fin_cases k <;> exact b _ (h.1 _) (h.2 _)
  refine ⟨I,m,fun t h => ?_,fun f => HI.mp ⟨m,rfl⟩ ⟨.of_finite,?_⟩⟩
  --> t : T2;  h : t ∈ Om n  ⊢ ‖Ep (zt (I t)) - Ep t‖ ≤ 200
  · rw [← map_sub]; apply le_of_sq_le_sq _ (by norm_num); rw [Epn]; simp only [Pi.sub_apply]; /-> ⊢ 76.18 ^ 2 * ((zt (I t) 0 - t 0) ^ 2 + (zt (I t) 0 - t 0) * (zt (I t) 1 - t 1) + (zt (I t) 1 - t 1) ^ 2) ≤ 200 ^ 2 -/ nlinarith [B t h 0,B t h 1]
  --> f : Fin n × Fin n → ℝ
  --> ⊢ ∫ (x : Fin n × Fin n), f x ∂Measure.map I (volume.restrict (Om n)) = ∑ p, f p
  rw [integral_fintype .of_finite]; congr! 1 with p
  --> p : Fin n × Fin n;  a✝ : p ∈ univ  ⊢ (Measure.map I (volume.restrict (Om n))).real {p} • f p = f p
  suffices volume (I⁻¹' {p} ∩ Om n) = 1 by simp [Measure.real,Measure.map_apply m,Measure.restrict_apply' (mOm n),this]
  apply le_antisymm
  --> ⊢ volume (I ⁻¹' {p} ∩ Om n) ≤ 1
  · refine (measure_mono (t:=Set.Icc (zt p) (zt p+1)) ?_).trans (by simp [volume_Icc_pi])
    --> ⊢ I ⁻¹' {p} ∩ Om n ⊆ Set.Icc (zt p) (zt p + 1)
    rintro t ⟨rfl,h⟩; /-> t : T2;  h : t ∈ Om n;  a✝ : I t ∈ univ  ⊢ t ∈ Set.Icc (zt (I t)) (zt (I t) + 1) -/ exact ⟨fun k => (B t h k).1,fun k => (B t h k).2⟩
  --> ⊢ 1 ≤ volume (I ⁻¹' {p} ∩ Om n)
  refine le_trans (by simp [volume_pi_Ico]) (measure_mono (s:=Set.univ.pi fun k => .Ico (zt p k) (zt p k+1)) fun t h => ?_)
  --> t : Fin 2 → ℝ;  h : t ∈ Set.univ.pi fun k => Set.Ico (zt p k) (zt p k + 1)  ⊢ t ∈ I ⁻¹' {p} ∩ Om n
  have k (i : Fin n) (t : ℝ) (h : t∈Set.Ico (i:ℝ) (i+1)) : c t=i ∧ 0≤t ∧ t≤n := ⟨by ext; simp only [c,Nat.floor_eq_on_Ico _ _ h]; omega,i.1.cast_nonneg.trans h.1,h.2.le.trans (mod_cast i.2)⟩
  have a := k p.1 _ (h 0 trivial); have b := k p.2 _ (h 1 trivial)
  --> a : c (t 0) = p.1 ∧ 0 ≤ t 0 ∧ t 0 ≤ ↑n;  b : c (t 1) = p.2 ∧ 0 ≤ t 1 ∧ t 1 ≤ ↑n
  exact ⟨Prod.ext a.1 b.1,Fin.forall_fin_two.2 ⟨a.2.1,b.2.1⟩,Fin.forall_fin_two.2 ⟨a.2.2,b.2.2⟩⟩
lemma Θ_le : Θ≤1/1000 := by unfold Θ n0; grw [pi_le_four,← show 1.5≤√3 from le_sqrt_of_sq_le (by norm_num)]; /-> ⊢ 4 * (1 / (76.18 * 38.09 * 1.5)) ≤ 1 / 1000 -/ norm_num
lemma upt {ε} (e0 : 0<ε) : ∀ᶠ n : ℕ in .atTop, ∀ (e : Fin (n^2) ≃ Fin n × Fin n) (x : Cf (n^2)), x.Injective → (∀ i, ‖x i-Ep (zt (e i))‖≤200) →
    coulomb n x ≤ (∫ s in .Ioi 1e-18, cI*PP s x)+n^2*(cI*(3e-9-Θ/2*1e18)+ε) := by
  have s0 : (0:ℝ)<1e-18 := by norm_num
  have c := cI_pos
  --> c : 0 < cI
  obtain ⟨C,hC⟩ : ∃ C, HI _ wt C := ⟨_,(powI s0 0).add (powI s0 1)⟩
  --> C : ℝ;  hC : HI (volume.restrict (Set.Ioi 1e-18)) wt C
  obtain ⟨δ,d0,d1⟩ := exists_pos_mul_lt e0 (cI*C)
  --> δ : ℝ;  d0 : 0 < δ;  d1 : cI * C * δ < ε
  filter_upwards [bulk d0,Filter.eventually_gt_atTop 0] with n bk n1 e x inj h
  --> n : ℕ
  --> bk : ∀ (X : T2 → Space), Measurable X → (∀ t ∈ Om n, ‖X t - Ep t‖ ≤ 400) → ∀ s > 0, ↑n ^ 2 * (Θ / s ^ 2 - δ * wt s) ≤ ∫ (t : T2) in Om n, UU n s (X t)
  --> n1 : 0 < n;  e : Fin (n ^ 2) ≃ Fin n × Fin n;  x : Cf (n ^ 2);  inj : Function.Injective x
  --> h : ∀ (i : Fin (n ^ 2)), ‖x i - Ep (zt (e i))‖ ≤ 200
  obtain ⟨I,m,b,i⟩ := cells n1
  --> I : T2 → Fin n × Fin n;  m : Measurable I;  b : ∀ t ∈ Om n, ‖Ep (zt (I t)) - Ep t‖ ≤ 200
  --> i : ∀ (f : Fin n × Fin n → ℝ), HI (volume.restrict (Om n)) (fun t => f (I t)) (∑ p, f p)
  let X (t) := x (e.symm (I t))
  have mX : Measurable X := (Measurable.of_discrete (f:=x ∘ e.symm)).comp m
  have bX (t) (k : t∈Om n) : ‖X t-Ep t‖≤400 := by
    have := h (e.symm (I t)); rw [e.apply_symm_apply] at this
    --> this : ‖x (e.symm (I t)) - Ep (zt (I t))‖ ≤ 200
    linarith [b t k,norm_sub_le_norm_sub_add_norm_sub (X t) (Ep (zt (I t))) (Ep t)]
  have iX (f : Space → ℝ) : HI (volume.restrict (Om n)) (fun t => f (X t)) (∑ i, f (x i)) := (i fun p => f (x (e.symm p))).to (fun _ => rfl) (Fintype.sum_equiv e.symm _ _ fun _ => rfl)
  refine ((Jrep n inj).on (((((Prep inj).cut s0.le).add (((hC.mul δ).sub ((powI s0 0).mul (Θ/2))).mul (cI*n^2))).ext0 s0.le).add (HI.ioi 0 1e-18 (cI*n^2*3e9) 0 s0.le le_rfl)) measurableSet_Ioi fun s (p : 0< s) => ?_).trans (by push_cast; /-> ⊢ … + cI * ↑n ^ 2 * (δ * C - Θ / 2 * (1 / 1e-18 ^ 1 / (0 + 1))) + (cI * ↑n ^ 2 * 3e9 * (1e-18 - 0) + 0 * (1e-18 ^ 2 - 0 ^ 2) / 2) ≤ (∫ (s : ℝ) in Set.Ioi 1e-18, cI * PP s x) + … -/ linear_combination n^2*d1.le)
  --> s : ℝ;  p : 0 < s
  --> ⊢ cI * JJ n s x ≤ (if 1e-18 < s then cI * PP s x + cI * ↑n ^ 2 * (δ * wt s - Θ / 2 * (1 / s ^ (0 + 2))) else 0) + (Set.Ioc 0 1e-18).indicator (fun s => cI * ↑n ^ 2 * 3e9 + 0 * s) s
  rcases lt_or_ge 1e-18 s with l|l
  --> l : 1e-18 < s
  · simp only [l,if_true,Set.indicator,Set.mem_Ioc,l.not_ge,and_false,if_false,JJ,BB]
    --> ⊢ cI * (PP s x - ∑ i, UU n s (x i) + (∫ (t : T2) in Om n, UU n s (Ep t)) / 2) ≤ … + 0
    linear_combination cI*(bk X mX bX s p+(iX (UU n s)).2+(UXI n s Ep.measurable).le (OmI n _) (fun _ => U2 n p _)/2)
  --> l : s ≤ 1e-18
  simp only [l,l.not_gt,if_true,Set.indicator,Set.mem_Ioc,p,and_true,if_false]
  --> ⊢ cI * JJ n s x ≤ 0 + (cI * ↑n ^ 2 * 3e9 + 0 * s)
  have := (((iX fun r => ∑ j, G (s^2) (r-x j)).sub (iX (UU n s))).sub ((HI.all fun j => UI n s (x j)).sub (UXI n s Ep.measurable))).on (OmI n 6e9) (mOm n) fun t ht => by
    --> t : T2;  ht : t ∈ Om n
    --> ⊢ ∑ j, G (s ^ 2) (X t - x j) - UU n s (X t) - (∑ i, G (s ^ 2) (x i - Ep t) - UU n s (Ep t)) ≤ 6e9
    have g := Gfull (a:=s^2/2) (by positivity) (Ep t)
    --> g : HV (fun t_1 => G (s ^ 2 / 2) (Ep t - Ep t_1)) (Θ / (s ^ 2 / 2))
    refine ((((iX fun r => G (s^2) (X t-r)).sub (UI n s (X t))).sub ((iX fun r => G (s^2) (r-Ep t)).sub (UI n s (Ep t)))).on ((hi g.1.restrict).mul (3e9*s^2)) (mOm n) fun y hy => ?_).trans ?_
    --> y : T2;  hy : y ∈ Om n
    --> ⊢ G (s ^ 2) (X t - X y) - G (s ^ 2) (X t - Ep y) - (G (s ^ 2) (X y - Ep t) - G (s ^ 2) (Ep t - Ep y)) ≤ 3e9 * s ^ 2 * G (s ^ 2 / 2) (Ep t - Ep y)
    · rw [G_comm _ (X y)]; /-> ⊢ … - (G (s ^ 2) (Ep t - X y) - G (s ^ 2) (Ep t - Ep y)) ≤ … -/ convert ddiff p l (Ep t-Ep y) _ _ (bX t ht) ((norm_sub_rev ..).trans_le (bX y hy)) using 4 <;> abel
    --> ⊢ 3e9 * s ^ 2 * ∫ (x : T2) in Om n, G (s ^ 2 / 2) (Ep t - Ep x) ≤ 6e9
    grw [g.part fun _ => (G_pos ..).le,Θ_le]; field_simp; /-> ⊢ 3e9 * 2 ≤ 1000 * 6e9 -/ norm_num
  --> this : ∑ i, ∑ j, G (s ^ 2) (x i - x j) - ∑ i, UU n s (x i) - (∑ i, UU n s (x i) - ∫ (t : T2) in Om n, UU n s (Ep t)) ≤ ↑n ^ 2 * 6e9
  rw [PP_eq] at this; unfold JJ BB; /-> this : 2 * PP s x + ↑(n ^ 2) - ∑ i, UU n s (x i) - … ≤ ↑n ^ 2 * 6e9  ⊢ cI * (PP s x - ∑ i, UU n s (x i) + (∫ (t : T2) in Om n, UU n s (Ep t)) / 2) ≤ 0 + (cI * ↑n ^ 2 * 3e9 + 0 * s) -/ linear_combination cI/2*(this+(n^2).cast_nonneg (α:=ℝ))
theorem upV {ε M val} (e0 : 0<ε) (hM : HI (volume.restrict (.Ioi 1e-18)) M val) : ∀ᶠ n : ℕ in .atTop, ∀ (e : Fin (n^2) ≃ Fin n × Fin n) (f : Rg (Cf (n^2))), HasCompactSupport f →
    (∀ x, f x≠0 → ∀ i, ‖x i-Ep (zt (e i))‖≤200) → (∀ s>1e-18, ∫ x, 2*PP s x*(f*f) x ≤ (n^2*(M s+Θ/s^2)+32/s^4)*II (f*f)) → ∫ x, coulomb n x*(f*f) x ≤ n^2*(cI*(val/2+3e-9)+ε)*II (f*f) := by
  have s0 : (0:ℝ)<1e-18 := by norm_num
  have c := cI_pos
  --> c : 0 < cI
  obtain ⟨C,hC⟩ : ∃ C, HI _ _ C := ⟨_,powI s0 2⟩
  --> C : ℝ;  hC : HI (volume.restrict (Set.Ioi 1e-18)) (fun s => 1 / s ^ (2 + 2)) C
  filter_upwards [upt (half_pos e0),big (32*cI*C) e0,Filter.eventually_ge_atTop 1] with n u b n1 e f cs su h
  --> n : ℕ
  --> u : ∀ (e : Fin (n ^ 2) ≃ Fin n × Fin n) (x : Cf (n ^ 2)), Function.Injective x → (∀ (i : Fin (n ^ 2)), ‖x i - Ep (zt (e i))‖ ≤ 200) → coulomb n x ≤ (∫ (s : ℝ) in Set.Ioi 1e-18, cI * PP s x) + ↑n ^ 2 * (cI * (3e-9 - Θ / 2 * 1e18) + ε / 2)
  --> b : 32 * cI * C ≤ ε * ↑n;  n1 : 1 ≤ n;  e : Fin (n ^ 2) ≃ Fin n × Fin n;  f : Rg (Cf (n ^ 2))
  --> cs : HasCompactSupport ⇑f
  --> su : ∀ (x : Cf (n ^ 2)), f x ≠ 0 → ∀ (i : Fin (n ^ 2)), ‖x i - Ep (zt (e i))‖ ≤ 200
  --> h : ∀ s > 1e-18, ∫ (x : Cf (n ^ 2)), 2 * PP s x * (f * f) x ≤ (↑n ^ 2 * (M s + Θ / s ^ 2) + 32 / s ^ 4) * II (f * f)
  have sf := Sz.of cs
  --> sf : Sz f
  have g := ((((hM.add ((powI s0 0).mul Θ)).mul (n^2)).add (hC.mul 32)).mul (II (f*f)))
  --> g : HI (volume.restrict (Set.Ioi 1e-18)) (fun x => II (f * f) * (↑n ^ 2 * (M x + Θ * (1 / x ^ (0 + 2))) + 32 * (1 / x ^ (2 + 2)))) (II (f * f) * (↑n ^ 2 * (val + Θ * (1 / 1e-18 ^ (0 + 1) / (↑0 + 1))) + 32 * C))
  have l (s) (k : s∈Set.Ioi 1e-18) := (h s k).trans_eq (show _ = II (f*f)*(n^2*(M s+Θ*(1/s^(0+2)))+32*(1/s^(2+2))) by ring)
  --> l : ∀ s ∈ Set.Ioi 1e-18, ∫ (x : Cf (n ^ 2)), 2 * PP s x * (f * f) x ≤ II (f * f) * (↑n ^ 2 * (M s + Θ * (1 / s ^ (0 + 2))) + 32 * (1 / s ^ (2 + 2)))
  have t := tonelli (F:=fun s x => 2*PP s x*(f*f) x) (ν:=volume) measurableSet_Ioi (Continuous.aestronglyMeasurable (by unfold PP; fun_prop)) (fun s x => mul_nonneg (by linarith [PP0 s x]) (mul_self_nonneg _))
    (fun s => hi (Continuous.integrable_of_hasCompactSupport (by unfold PP; fun_prop) (HasCompactSupport.mul_left cs.mul_left))) g.1 l (.of_forall fun _ => rfl)
  --> t : HI (volume.restrict (Set.Ioi 1e-18)) (fun s => ∫ (x : Cf (n ^ 2)), 2 * PP s x * (f * f) x) (∫ (y : Cf (n ^ 2)), ∫ (s : ℝ) in Set.Ioi 1e-18, 2 * PP s y * (f * f) y) ∧ Integrable (fun x => ∫ (s : ℝ) in Set.Ioi 1e-18, 2 * PP s x * (f * f) x) volume
  have A := t.1.on g measurableSet_Ioi l
  --> A : ∫ (y : Cf (n ^ 2)), ∫ (s : ℝ) in Set.Ioi 1e-18, 2 * PP s y * (f * f) y ≤ II (f * f) * (↑n ^ 2 * (val + Θ * (1 / 1e-18 ^ (0 + 1) / (↑0 + 1))) + 32 * C)
  have B := (hi (coulI n (f*f).cont cs.mul_left)).ae (((hi t.2).mul (cI/2)).add ((sf.l f).hv.mul (n^2*(cI*(3e-9-Θ/2*1e18)+ε/2)))) (by
    --> ⊢ ∀ᵐ (x : Fin (n ^ 2) → Space), coulomb n x * (f * f) x ≤ (cI / 2 * ∫ (s : ℝ) in Set.Ioi 1e-18, 2 * PP s x * (f * f) x) + ↑n ^ 2 * (cI * (3e-9 - Θ / 2 * 1e18) + ε / 2) * (f * f) x
    filter_upwards [ae_inj] with x i
    --> x : Fin (n ^ 2) → Space;  i : Function.Injective x
    by_cases z : f x=0
    --> z : f x = 0
    · simp [z]
    --> z : ¬f x = 0
    have := u e x i (su x z)
    --> this : coulomb n x ≤ (∫ (s : ℝ) in Set.Ioi 1e-18, cI * PP s x) + ↑n ^ 2 * (cI * (3e-9 - Θ / 2 * 1e18) + ε / 2)
    simp only [integral_mul_const,integral_const_mul,Rg.mul_a] at this ⊢; /-> this : coulomb n x ≤ (cI * ∫ (a : ℝ) in Set.Ioi 1e-18, PP a x) + ↑n ^ 2 * (cI * (3e-9 - Θ / 2 * 1e18) + ε / 2)  ⊢ coulomb n x * (f x * f x) ≤ cI / 2 * ((2 * ∫ (a : ℝ) in Set.Ioi 1e-18, PP a x) * (f x * f x)) + … * (f x * f x) -/ linear_combination f x^2*this)
  --> B : ∫ (x : Fin (n ^ 2) → Space), coulomb n x * (f * f) x ≤ (cI / 2 * ∫ (x : Cf (n ^ 2)), ∫ (s : ℝ) in Set.Ioi 1e-18, 2 * PP s x * (f * f) x) + ↑n ^ 2 * (cI * (3e-9 - Θ / 2 * 1e18) + ε / 2) * II (f * f)
  have := sf.sq
  --> this : 0 ≤ II (f * f)
  have n2 : (n:ℝ)≤n^2 := by norm_cast; /-> ⊢ n ≤ n ^ 2 -/ nlinarith
  push_cast at A
  --> A : … ≤ II (f * f) * (↑n ^ 2 * (val + Θ * (1 / 1e-18 ^ 1 / (0 + 1))) + 32 * C)
  linear_combination B+cI/2*A+II (f*f)/2*(b+ε*n2)
end
end
section
open MeasureTheory Real Finset Topology Numerics
noncomputable section
lemma pois1 {b : ℝ} (h : 0<b) (l : b≤0.48) (c : ℝ) : ∃ t, HasSum (fun m : ℤ => exp (-b*(m+c)^2)) (√(π/b)*(1+t)) ∧ |t|≤1e-7*b := by
  have P := Complex.tsum_exp_neg_quadratic (a:=(π/b:ℝ)) (by rw [Complex.ofReal_re]; positivity) (-Complex.I*c)
  --> P : ∑' (n : ℤ), Complex.exp (-↑π * ↑(π / b) * ↑n ^ 2 + 2 * ↑π * (-Complex.I * ↑c) * ↑n) = 1 / ↑(π / b) ^ (1 / 2) * ∑' (n : ℤ), Complex.exp (-↑π / ↑(π / b) * (↑n + Complex.I * (-Complex.I * ↑c)) ^ 2)
  have e (n : ℤ) : Complex.exp (-π/(π/b:ℝ)*(n+Complex.I*(-Complex.I*c))^2) = exp (-b*(n+c)^2) := by simp [← mul_assoc]; congr 1; /-> ⊢ -↑π / (↑π / ↑b) * (↑n + ↑c) ^ 2 = -(↑b * (↑n + ↑c) ^ 2) -/ field_simp
  simp only [e] at P
  --> P : … = 1 / ↑(π / b) ^ (1 / 2) * ∑' (n : ℤ), ↑(rexp (-b * (↑n + c) ^ 2))
  rw [← Complex.ofReal_tsum,show ((π/b:ℝ):ℂ)^(1/2:ℂ) = √(π/b) by rw [sqrt_eq_rpow,Complex.ofReal_cpow (by positivity)]; simp] at P
  --> P : … = 1 / ↑√(π / b) * ↑(∑' (a : ℤ), rexp (-b * (↑a + c) ^ 2))
  set f := fun n : ℤ => Complex.exp (-π*(π/b:ℝ)*n^2+2*π*(-Complex.I*c)*n) with hf
  have nf (n) : ‖f n‖ = exp (-(π^2/b*n^2)) := by simp [hf,Complex.norm_exp,sq]; ring_nf; /-> ⊢ True ∨ n = 0 -/ simp
  let q := exp (-(π^2/b))
  have q0 : 0<q := exp_pos _
  have q1 : q≤4e-8*b := by
    simp only [q]; rw [exp_neg]; grw [← pow_div_factorial_le_exp (π^2/b) (by positivity) 20,← pi_gt_d4]
    --> ⊢ ((3.1415 ^ 2 / b) ^ 20 / ↑(Nat.factorial 20))⁻¹ ≤ 4e-8 * b
    field_simp; grw [l]; /-> ⊢ 0.48 ^ 19 * ↑(Nat.factorial 20) ≤ 3.1415 ^ 40 * 4e-8 -/ norm_num [Nat.factorial]
  have g := hasSum_geometric_of_lt_one q0.le (by linarith)
  --> g : HasSum (fun n => q ^ n) (1 - q)⁻¹
  have g := HasSum.of_nat_of_neg (f:=fun n : ℤ => q^n.natAbs) (by simpa using g) (by simpa using g)
  --> g : HasSum (fun n => q ^ n.natAbs) ((1 - q)⁻¹ + (1 - q)⁻¹ - q ^ Int.natAbs 0)
  have bd (n) : ‖f n‖≤q^n.natAbs := by
    rw [nf,← exp_nat_mul,exp_le_exp,mul_neg,neg_le_neg_iff,mul_comm]; gcongr; /-> ⊢ ↑n.natAbs ≤ ↑n ^ 2 -/ simpa using (Int.cast_le (R:=ℝ)).2 (Int.natAbs_le_self_sq n)
  have := ((g.summable.of_norm_bounded bd).hasSum.sub (hasSum_ite_eq 0 1)).norm_le_of_bounded (g.sub (hasSum_ite_eq 0 1)) fun n => by
    --> n : ℤ  ⊢ ‖f n - if n = 0 then 1 else 0‖ ≤ q ^ n.natAbs - if n = 0 then 1 else 0
    split_ifs with h
    --> h : n = 0  ⊢ ‖f n - 1‖ ≤ q ^ n.natAbs - 1
    · simp [h,hf]
    --> h : ¬n = 0  ⊢ ‖f n - 0‖ ≤ q ^ n.natAbs - 0
    simpa using bd n
  --> this : ‖∑' (b : ℤ), f b - 1‖ ≤ (1 - q)⁻¹ + (1 - q)⁻¹ - q ^ Int.natAbs 0 - 1
  rw [P] at this
  --> this : ‖1 / ↑√(π / b) * ↑(∑' (a : ℤ), rexp (-b * (↑a + c) ^ 2)) - 1‖ ≤ (1 - q)⁻¹ + (1 - q)⁻¹ - q ^ Int.natAbs 0 - 1
  have k : |1/√(π/b)*(∑' n : ℤ, exp (-b*(n+c)^2))-1| ≤ 1e-7*b := by
    rw [← norm_eq_abs,← Complex.norm_real,Complex.ofReal_sub,Complex.ofReal_mul,Complex.ofReal_div]; refine this.trans ?_
    --> ⊢ (1 - q)⁻¹ + (1 - q)⁻¹ - q ^ Int.natAbs 0 - 1 ≤ 1e-7 * b
    have : (1-q)⁻¹≤1+1.1*q := by rw [inv_le_iff_one_le_mul₀ (by linarith)]; /-> ⊢ 1 ≤ (1 + 1.1 * q) * (1 - q) -/ nlinarith
    simp; /-> ⊢ (1 - q)⁻¹ + (1 - q)⁻¹ ≤ 1e-7 * b + 1 + 1 -/ linarith
  refine ⟨_,(Summable.hasSum_iff ?_).2 (by field_simp; ring),k⟩
  --> ⊢ Summable fun m => rexp (-b * (↑m + c) ^ 2)
  by_contra n; rw [tsum_eq_zero_of_not_summable n] at k; norm_num at k; /-> n : ¬Summable fun m => rexp (-b * (↑m + c) ^ 2);  k : 1 ≤ 1 / 10000000 * b  ⊢ False -/ linarith
abbrev Z2 := ℤ × ℤ
def Rz (d : Z2) := Ep ![d.1,d.2]
lemma Rzn (d) : ‖Rz d‖^2 = 76.18^2*((d.1:ℝ)^2+d.1*d.2+d.2^2) := Epn _
@[simp] lemma Rz0 : Rz 0=0 := by simpa using Rzn 0
lemma pois2 {a : ℝ} (h : 0<a) (l : a≤aone) : ∃ t, HasSum (fun d => G a (Rz d)) (Θ/a+t) ∧ |t|≤1e-6 := by
  norm_num [aone] at l
  --> l : a ≤ 1369 / 16777216
  choose t s b using fun y : ℤ => pois1 (b:=76.18^2*a) (by positivity) (by linarith) (y/2)
  --> t : ℤ → ℝ
  --> s : ∀ (y : ℤ), HasSum (fun m => rexp (-(76.18 ^ 2 * a) * (↑m + ↑y / 2) ^ 2)) (√(π / (76.18 ^ 2 * a)) * (1 + t y))
  --> b : ∀ (y : ℤ), |t y| ≤ 1e-7 * (76.18 ^ 2 * a)
  obtain ⟨u,su,bu⟩ := pois1 (b:=38.09^2*3*a) (by positivity) (by linarith) 0
  --> u : ℝ
  --> su : HasSum (fun m => rexp (-(38.09 ^ 2 * 3 * a) * (↑m + 0) ^ 2)) (√(π / (38.09 ^ 2 * 3 * a)) * (1 + u))
  --> bu : |u| ≤ 1e-7 * (38.09 ^ 2 * 3 * a)
  have e (x y) : G a (Rz (x,y)) = exp (-(76.18^2*a)*(x+y/2)^2)*exp (-(38.09^2*3*a)*(y+0)^2) := by rw [G,Rzn,← exp_add]; congr 1; /-> ⊢ -a * (76.18 ^ 2 * (↑(x, y).1 ^ 2 + ↑(x, y).1 * ↑(x, y).2 + ↑(x, y).2 ^ 2)) = -(76.18 ^ 2 * a) * (↑x + ↑y / 2) ^ 2 + -(38.09 ^ 2 * 3 * a) * (↑y + 0) ^ 2 -/ ring
  have r (y : ℤ) := (s y).mul_right (exp (-(38.09^2*3*a)*(y+0)^2))
  --> r : ∀ (y : ℤ), HasSum (fun i => rexp (-(76.18 ^ 2 * a) * (↑i + ↑y / 2) ^ 2) * rexp (-(38.09 ^ 2 * 3 * a) * (↑y + 0) ^ 2)) (√(π / (76.18 ^ 2 * a)) * (1 + t y) * rexp (-(38.09 ^ 2 * 3 * a) * (↑y + 0) ^ 2))
  simp only [← e] at r
  --> r : ∀ (y : ℤ), HasSum (fun i => G a (Rz (i, y))) …
  have up := su.mul_left (√(π/(76.18^2*a))*(1+1e-7*(76.18^2*a)))
  --> up : HasSum (fun i => √(π / (76.18 ^ 2 * a)) * (1 + 1e-7 * (76.18 ^ 2 * a)) * rexp (-(38.09 ^ 2 * 3 * a) * (↑i + 0) ^ 2)) (√(π / (76.18 ^ 2 * a)) * (1 + 1e-7 * (76.18 ^ 2 * a)) * (√(π / (38.09 ^ 2 * 3 * a)) * (1 + u)))
  have lo := su.mul_left (√(π/(76.18^2*a))*(1+ -(1e-7*(76.18^2*a))))
  --> lo : HasSum (fun i => √(π / (76.18 ^ 2 * a)) * (1 + -(1e-7 * (76.18 ^ 2 * a))) * rexp (-(38.09 ^ 2 * 3 * a) * (↑i + 0) ^ 2)) (√(π / (76.18 ^ 2 * a)) * (1 + -(1e-7 * (76.18 ^ 2 * a))) * (√(π / (38.09 ^ 2 * 3 * a)) * (1 + u)))
  obtain ⟨S,hS⟩ : Summable fun d : Z2 => G a (Rz (d.2,d.1)) := (summable_prod_of_nonneg fun _ => (G_pos ..).le).2 ⟨fun y => (r y).summable,up.summable.of_nonneg_of_le (fun _ => tsum_nonneg fun _ => (G_pos ..).le) fun y => by rw [(r y).tsum_eq]; /-> y : ℤ  ⊢ √(π / (76.18 ^ 2 * a)) * (1 + t y) * rexp (-(38.09 ^ 2 * 3 * a) * (↑y + 0) ^ 2) ≤ √(π / (76.18 ^ 2 * a)) * (1 + 1e-7 * (76.18 ^ 2 * a)) * rexp (-(38.09 ^ 2 * 3 * a) * (↑y + 0) ^ 2) -/ grw [(abs_le.1 (b y)).2]⟩
  have A := hasSum_le (fun y => by grw [(abs_le.1 (b y)).2]) (hS.prod_fiberwise r) up
  --> A : S ≤ √(π / (76.18 ^ 2 * a)) * (1 + 1e-7 * (76.18 ^ 2 * a)) * (√(π / (38.09 ^ 2 * 3 * a)) * (1 + u))
  have B := hasSum_le (fun y => by grw [(abs_le.1 (b y)).1]) lo (hS.prod_fiberwise r)
  --> B : √(π / (76.18 ^ 2 * a)) * (1 + -(1e-7 * (76.18 ^ 2 * a))) * (√(π / (38.09 ^ 2 * 3 * a)) * (1 + u)) ≤ S
  have k : √(π/(76.18^2*a))*√(π/(38.09^2*3*a)) = Θ/a := by
    rw [← sqrt_mul (by positivity),sqrt_eq_iff_eq_sq (by positivity) (div_pos Θ_pos h).le]; simp only [Θ,n0,div_pow,mul_pow,sq_sqrt zero_le_three]; /-> ⊢ π / (76.18 ^ 2 * a) * (π / (38.09 ^ 2 * 3 * a)) = π ^ 2 * (1 ^ 2 / (76.18 ^ 2 * 38.09 ^ 2 * 3)) / a ^ 2 -/ ring
  rw [mul_mul_mul_comm,k] at A B
  --> A : S ≤ Θ / a * ((1 + 1e-7 * (76.18 ^ 2 * a)) * (1 + u))
  --> B : Θ / a * ((1 + -(1e-7 * (76.18 ^ 2 * a))) * (1 + u)) ≤ S
  have T := Θ_pos
  --> T : 0 < Θ
  have T1 : Θ≤0.0008 := by unfold Θ n0; grw [pi_lt_d2,← show 1.5≤√3 from le_sqrt_of_sq_le (by norm_num)]; /-> ⊢ 3.15 * (1 / (76.18 * 38.09 * 1.5)) ≤ 8e-4 -/ norm_num
  have w : Θ/a*a=Θ := by field_simp
  rw [abs_le] at bu
  --> bu : -(1e-7 * (38.09 ^ 2 * 3 * a)) ≤ u ∧ u ≤ 1e-7 * (38.09 ^ 2 * 3 * a)
  have p : 0<Θ/a := by positivity
  have l1 : 1-0.0012*a ≤ (1+ -(1e-7*(76.18^2*a)))*(1+u) := by nlinarith
  have l2 : (1+1e-7*(76.18^2*a))*(1+u) ≤ 1+0.0012*a := by nlinarith
  grw [l2] at A; grw [← l1] at B
  --> A : S ≤ Θ / a * (1 + 12e-4 * a);  B : Θ / a * (1 - 12e-4 * a) ≤ S
  exact ⟨S-Θ/a,by rw [add_sub_cancel]; exact (Equiv.prodComm ℤ ℤ).hasSum_iff.1 hS,abs_le.2 ⟨by linarith,by linarith⟩⟩
def Bx (r : ℕ) : Finset Z2 := Icc (-r,-r) (r,r)
lemma mBx {r d} : d∈Bx r ↔ -r≤d.1 ∧ d.1≤ r ∧ -r≤d.2 ∧ d.2≤ r := by simp [Bx,Prod.le_def]; /-> ⊢ (-↑r ≤ d.1 ∧ -↑r ≤ d.2) ∧ d.1 ≤ ↑r ∧ d.2 ≤ ↑r ↔ -↑r ≤ d.1 ∧ d.1 ≤ ↑r ∧ -↑r ≤ d.2 ∧ d.2 ≤ ↑r -/ tauto
lemma bsum (r) (f : Z2 → ℝ) : ∑ d∈Bx r, f d = ∑ x∈range (2*r+1), ∑ y∈range (2*r+1), f (x-r,y-r) := by
  rw [← sum_product']; symm
  --> ⊢ ∑ x ∈ range (2 * r + 1) ×ˢ range (2 * r + 1), f (↑x.1 - ↑r, ↑x.2 - ↑r) = ∑ d ∈ Bx r, f d
  apply sum_nbij' (fun p : ℕ × ℕ => ((p.1:ℤ)-r,(p.2:ℤ)-r)) (fun p => ((p.1+r).toNat,(p.2+r).toNat)) <;> simp [mBx] <;> omega
def off (i p : ℕ) : Z2 := ((p/wd i:ℕ),(p%wd i:ℕ))
lemma off_b {i p} (h : p∈range (wd i*wd i)) : 0≤(off i p).1 ∧ (off i p).1<wd i ∧ 0≤(off i p).2 ∧ (off i p).2<wd i := by
  simp only [off,wd,mem_range] at *; /-> h : p < (if i < 2 then 7 else 33) * if i < 2 then 7 else 33  ⊢ 0 ≤ ↑(p / if i < 2 then 7 else 33) ∧ ↑(p / if i < 2 then 7 else 33) < ↑(if i < 2 then 7 else 33) ∧ 0 ≤ ↑(p % if i < 2 then 7 else 33) ∧ ↑(p % if i < 2 then 7 else 33) < ↑(if i < 2 then 7 else 33) -/ split_ifs at * <;> omega
def DZ (i j : ℕ) (d : Z2) := dz i j d.1 d.2
lemma DZ_eq (i j d) : DZ i j d = ∑ p∈range (wd i*wd i), ∑ q∈range (wd j*wd j), if off i p=d+off j q then ∑ k∈range 2, kd i p k*kd j q k else 0 := by
  unfold DZ dz; congr! 3
  --> a✝¹ : x✝¹ ∈ range (wd i * wd i);  a✝ : x✝ ∈ range (wd j * wd j)
  --> ⊢ ↑(x✝¹ / wd i) = ↑d.1 + ↑(x✝ / wd j) ∧ ↑(x✝¹ % wd i) = ↑d.2 + ↑(x✝ % wd j) ↔ off i x✝¹ = d + off j x✝
  simp only [off,Prod.ext_iff,Prod.fst_add,Prod.snd_add,← Int.cast_inj (α:=ℝ),Int.cast_add,Int.cast_natCast]
lemma DZ0 {i j} {d : Z2} (h : ¬(-wd j<d.1 ∧ d.1<wd i ∧ -wd j<d.2 ∧ d.2<wd i)) : DZ i j d=0 := by
  rw [DZ_eq]; refine sum_eq_zero fun p a => sum_eq_zero fun q b => if_neg ?_
  --> p : ℕ;  a : p ∈ range (wd i * wd i);  q : ℕ;  b : q ∈ range (wd j * wd j)  ⊢ ¬off i p = d + off j q
  have := off_b a; have := off_b b; simp [Prod.ext_iff]; /-> this✝ : 0 ≤ (off i p).1 ∧ (off i p).1 < ↑(wd i) ∧ 0 ≤ (off i p).2 ∧ (off i p).2 < ↑(wd i);  this : 0 ≤ (off j q).1 ∧ (off j q).1 < ↑(wd j) ∧ 0 ≤ (off j q).2 ∧ (off j q).2 < ↑(wd j)  ⊢ (off i p).1 = d.1 + (off j q).1 → ¬(off i p).2 = d.2 + (off j q).2 -/ omega
def Gr (m k : ℕ) (d : Z2) := gram m k d.1 d.2
lemma Gr_eq (m k d) : Gr m k d = 2*DZ m k 0-DZ m k d-DZ m k (-d) := by simp [Gr,gram,DZ]
def Ec (d : Z2) (a : ℝ) := if d=0 then 0 else EG (Gr 0 0 d) (Gr 0 1 d) (Gr 1 1 d) (Rz d 0) (Rz d 1) a
def Ei (d : Z2) (a : ℝ) := G (a/(1+2*a*gfar)) (Rz d)/(1+2*a*gfar)
def FF (d : Z2) (a : ℝ) := lam*Ec d a+(Kc*a-(lam-1))*(G a (Rz d)-if d=0 then 1 else 0)
lemma Nb_eq (a) : Nb a=∑ d∈Bx 6, G a (Rz d) := by rw [bsum]; /-> ⊢ Nb a = ∑ x ∈ range (2 * 6 + 1), ∑ y ∈ range (2 * 6 + 1), G a (Rz (↑x - ↑6, ↑y - ↑6)) -/ simp [Nb,Gz,G,Rzn]
lemma Ni_eq (a) : Ni a=∑ d∈Bx 6, Ei d a := by simp only [Ni,Nb_eq,sum_div,Ei]
lemma six (x : ℕ) : (x:ℤ)-6=0 ↔ x=6 := by omega
lemma Nc_eq (a) : Nc a=∑ d∈Bx 6, Ec d a := by rw [bsum]; /-> ⊢ Nc a = ∑ x ∈ range (2 * 6 + 1), ∑ y ∈ range (2 * 6 + 1), Ec (↑x - ↑6, ↑y - ↑6) a -/ simp [Nc,Ec,Gr,gm,Rz,Ep0,Ep1,hh3,six,show eg=EG from rfl]
lemma Rz_lo {r d} (h : d∉Bx r) : 4000*((r:ℝ)+1)^2 ≤ ‖Rz d‖^2 := by
  have : ((r:ℤ)+1)^2≤d.1^2 ∨ ((r:ℤ)+1)^2≤d.2^2 := by simp only [sq_le_sq,mBx] at *; /-> h : ¬(-↑r ≤ d.1 ∧ d.1 ≤ ↑r ∧ -↑r ≤ d.2 ∧ d.2 ≤ ↑r)  ⊢ |↑r + 1| ≤ |d.1| ∨ |↑r + 1| ≤ |d.2| -/ grind
  rw [Rzn]; rify at this; /-> this : (↑r + 1) ^ 2 ≤ ↑d.1 ^ 2 ∨ (↑r + 1) ^ 2 ≤ ↑d.2 ^ 2  ⊢ 4000 * (↑r + 1) ^ 2 ≤ 76.18 ^ 2 * (↑d.1 ^ 2 + ↑d.1 * ↑d.2 + ↑d.2 ^ 2) -/ rcases this with h|h <;> nlinarith [sq_nonneg (2*(d.1:ℝ)+d.2),sq_nonneg (2*(d.2:ℝ)+d.1)]
lemma Ganti {a b} (h : a≤b) (r) : G b r≤G a r := by unfold G; /-> ⊢ rexp (-b * ‖r‖ ^ 2) ≤ rexp (-a * ‖r‖ ^ 2) -/ gcongr
lemma hsB (S : Finset Z2) (f : Z2 → ℝ) : HasSum (fun d => if d∈S then f d else 0) (∑ d∈S, f d) := by
  simpa using hasSum_sum_of_ne_finset_zero (L:=.unconditional _) (s:=S) (f:=fun d => if d∈S then f d else 0) (by simp +contextual)
lemma cvxb {U L : ℝ → ℝ} (u : ConvexOn ℝ (.Ioi 0) U) (l : ConvexOn ℝ (.Ioi 0) L) {a b c x : ℝ} (a0 : 0<a) (h : x∈Set.Icc a b) (k : b<c) :
    U x-L x ≤ max (U a-L b+(b-a)*((L c-L b)/(c-b))) (U b-L b) := by
  have x0 := a0.trans_le h.1; have b0 := x0.trans_le h.2
  --> x0 : 0 < x;  b0 : 0 < b
  rcases h.2.eq_or_lt with rfl|e
  --> h : x ∈ Set.Icc a x;  k : x < c;  b0 : 0 < x
  --> ⊢ U x - L x ≤ max (U a - L x + (x - a) * ((L c - L x) / (c - x))) (U x - L x)
  · exact le_max_right ..
  --> e : x < b
  have s := l.slope_mono_adjacent x0 (b0.trans k) e k
  --> s : (L b - L x) / (b - x) ≤ (L c - L b) / (c - b)
  generalize (L c-L b)/(c-b)=m at *
  --> m : ℝ;  s : (L b - L x) / (b - x) ≤ m  ⊢ U x - L x ≤ max (U a - L b + (b - a) * m) (U b - L b)
  rw [div_le_iff₀ (by linarith)] at s
  --> s : L b - L x ≤ m * (b - x)
  have := (u.add (g:=fun x => -L b+(b-x)*m) ⟨u.1,fun x _ y _ p q _ _ e => by simp; linear_combination (L b-b*m)*e⟩).le_max_of_mem_Icc a0 b0 h
  --> this : (U + fun x => -L b + (b - x) * m) x ≤ max ((U + fun x => -L b + (b - x) * m) a) ((U + fun x => -L b + (b - x) * m) b)
  simp only [Pi.add_apply,le_max_iff] at this ⊢; /-> this : U x + (-L b + (b - x) * m) ≤ U a + (-L b + (b - a) * m) ∨ U x + (-L b + (b - x) * m) ≤ U b + (-L b + (b - b) * m)  ⊢ U x - L x ≤ U a - L b + (b - a) * m ∨ U x - L x ≤ U b - L b -/ exact this.imp (fun _ => by linarith) fun _ => by linarith
lemma cvxs {f : Z2 → ℝ → ℝ} (S : Finset Z2) (h : ∀ d, ConvexOn ℝ (.Ioi 0) (f d)) : ConvexOn ℝ (.Ioi 0) fun a => ∑ d∈S, f d a := by
  rw [← sum_fn]; /-> ⊢ ConvexOn ℝ (Set.Ioi 0) (∑ c ∈ S, f c) -/ exact sum_induction _ (ConvexOn ℝ _) (fun _ _ => ConvexOn.add) (convexOn_const 0 (convex_Ioi _)) fun d _ => h d
variable (F : Facts)
include F
lemma Ub : 1≤lam ∧ 0≤Kc ∧ 0<gfar := by obtain ⟨a,b,-,c,-⟩ := F.2.2.2.2.2.2.2.1; /-> a : 1 ≤ lam;  b : 0 ≤ Kc;  c : 0 < gfar -/ exact ⟨a,b,c⟩
lemma Grfar {d} (h : d∉Bx 6) : Gr 0 0 d=gfar ∧ Gr 0 1 d=0 ∧ Gr 1 1 d=gfar := by
  obtain ⟨-,-,-,-,-,a,b,-⟩ := F.2.2.2.2.2.2.2.1
  --> a : dz 1 1 0 0 = dz 0 0 0 0;  b : dz 0 1 0 0 = 0
  rw [mBx] at h
  --> h : ¬(-↑6 ≤ d.1 ∧ d.1 ≤ ↑6 ∧ -↑6 ≤ d.2 ∧ d.2 ≤ ↑6)
  refine ⟨?_,?_,?_⟩ <;> rw [Gr_eq,DZ0 (d:=d) (by simp [wd]; omega),DZ0 (d:= -d) (by simp [wd]; omega)] <;> simp [DZ,gfar,a,b]
lemma Grp {d} (z : d≠0) : 0<Gr 0 0 d ∧ 0<Gr 0 0 d*Gr 1 1 d-Gr 0 1 d^2 ∧ Gr 0 0 d+Gr 1 1 d≤ rp 2 := by
  obtain ⟨-,-,-,g,l,-,-,k⟩ := F.2.2.2.2.2.2.2.1
  --> g : 0 < gfar;  l : 2 * gfar ≤ rp 2
  --> k : ∀ x < 13, ∀ y < 13, x = 6 ∧ y = 6 ∨ 0 < gm 0 0 x y ∧ 0 < gm 0 0 x y * gm 1 1 x y - gm 0 1 x y ^ 2 ∧ gm 0 0 x y + gm 1 1 x y ≤ rp 2
  by_cases h : d∈Bx 6
  --> h : d ∈ Bx 6
  · rw [mBx] at h
    --> h : -↑6 ≤ d.1 ∧ d.1 ≤ ↑6 ∧ -↑6 ≤ d.2 ∧ d.2 ≤ ↑6
    obtain ⟨x,y,rfl⟩ : ∃ x y : ℕ, d=((x:ℤ)-6,(y:ℤ)-6) := ⟨(d.1+6).toNat,(d.2+6).toNat,by ext <;> dsimp <;> omega⟩
    --> ⊢ 0 < Gr 0 0 (↑x - 6, ↑y - 6) ∧ 0 < Gr 0 0 (↑x - 6, ↑y - 6) * Gr 1 1 (↑x - 6, ↑y - 6) - Gr 0 1 (↑x - 6, ↑y - 6) ^ 2 ∧ Gr 0 0 (↑x - 6, ↑y - 6) + Gr 1 1 (↑x - 6, ↑y - 6) ≤ rp 2
    simp at h z
    --> h : x ≤ 12 ∧ y ≤ 12;  z : ↑x - 6 = 0 → ¬↑y - 6 = 0
    simpa [Gr,gm] using (k x (by omega) y (by omega)).resolve_left (by omega)
  --> h : d ∉ Bx 6
  simp [Grfar F h,g]; /-> ⊢ gfar + gfar ≤ rp 2 -/ linarith
lemma Ei_eq (d) {a} (h : 0<a) : EG gfar 0 gfar (Rz d 0) (Rz d 1) a = Ei d a := by
  have := (Ub F).2.2
  --> this : 0 < gfar
  simp [EG,Ei,G,nsq]; rw [sqrt_mul_self (by positivity)]; congr 2; /-> ⊢ -(a * ((1 + 2 * a * gfar) * (Rz d).ofLp 0 ^ 2 + (1 + 2 * a * gfar) * (Rz d).ofLp 1 ^ 2)) / ((1 + 2 * a * gfar) * (1 + 2 * a * gfar)) = -(a / (1 + 2 * a * gfar) * ((Rz d).ofLp 0 ^ 2 + (Rz d).ofLp 1 ^ 2)) -/ field_simp
lemma Ecfar {d a} (h : d∉Bx 6) (p : 0<a) : d≠0 ∧ Ec d a=Ei d a := by
  have z : d≠0 := by rintro rfl; /-> h : 0 ∉ Bx 6  ⊢ False -/ simp [mBx] at h
  simp [Ec,z,Grfar F h,Ei_eq F d p]
lemma FF0 (d) {a} (h : 0<a) : 0≤FF d a := by
  by_cases z : d=0 <;> simp [FF,Ec,z]
  --> z : ¬d = 0
  --> ⊢ 0 ≤ lam * EG (Gr 0 0 d) (Gr 0 1 d) (Gr 1 1 d) ((Rz d).ofLp 0) ((Rz d).ofLp 1) a + (Kc * a - (lam - 1)) * G a (Rz d)
  obtain ⟨p,q,r⟩ := Grp F z
  --> p : 0 < Gr 0 0 d;  q : 0 < Gr 0 0 d * Gr 1 1 d - Gr 0 1 d ^ 2;  r : Gr 0 0 d + Gr 1 1 d ≤ rp 2
  obtain ⟨l,-,k,-⟩ := F.2.2.2.2.2.2.2.1
  --> l : 1 ≤ lam;  k : (lam - 1) * rp 2 ≤ Kc
  have l := sub_nonneg.2 l; have g := G_pos a (Rz d)
  --> l : 0 ≤ lam - 1;  g : 0 < G a (Rz d)
  have : 0≤EG (Gr 0 0 d) (Gr 0 1 d) (Gr 1 1 d) (Rz d 0) (Rz d 1) a := by unfold EG; /-> ⊢ 0 ≤ rexp (-a * ((1 + 2 * a * Gr 1 1 d) * (Rz d).ofLp 0 ^ 2 - 4 * a * Gr 0 1 d * (Rz d).ofLp 0 * (Rz d).ofLp 1 + (1 + 2 * a * Gr 0 0 d) * (Rz d).ofLp 1 ^ 2) / ((1 + 2 * a * Gr 0 0 d) * (1 + 2 * a * Gr 1 1 d) - (2 * a * Gr 0 1 d) ^ 2)) / √((1 + 2 * a * Gr 0 0 d) * (1 + 2 * a * Gr 1 1 d) - (2 * a * Gr 0 1 d) ^ 2) -/ positivity
  linear_combination this+(lam-1)*((EGp p q (Rz d)).2 a h).1+G a (Rz d)*a*(k+(lam-1)*r)
lemma FFle {a H t} (h : 0<a) (s : HasSum H t) (l : ∀ d, FF d a≤H d) (S) : ∑ d∈S, FF d a≤t :=
  (sum_le_sum fun d _ => l d).trans (sum_le_hasSum S (fun d _ => (FF0 F d h).trans (l d)) s)
lemma reg1 {a} (h : 0<a) (l : a≤aone) (S) : ∑ d∈S, FF d a ≤ lam*Nc a-lam*Ni a+(lam-1)+(2*lam+Kc)*0.000001+Kc*Θ+Θ/a := by
  obtain ⟨l1,k,g⟩ := Ub F
  --> l1 : 1 ≤ lam;  k : 0 ≤ Kc;  g : 0 < gfar
  have D : 1≤1+2*a*gfar := by nlinarith
  obtain ⟨t,s,b⟩ := pois2 h l
  --> t : ℝ;  s : HasSum (fun d => G a (Rz d)) (Θ / a + t);  b : |t| ≤ 1e-6
  obtain ⟨u,su,bu⟩ := pois2 (a:=a/(1+2*a*gfar)) (by positivity) ((div_le_self h.le D).trans l)
  --> u : ℝ;  su : HasSum (fun d => G (a / (1 + 2 * a * gfar)) (Rz d)) (Θ / (a / (1 + 2 * a * gfar)) + u)
  --> bu : |u| ≤ 1e-6
  refine (FFle F h ((((su.div_const (1+2*a*gfar)).add (hsB (Bx 6) fun d => Ec d a-Ei d a)).mul_left lam).add ((s.sub (hasSum_ite_eq 0 1)).mul_left (Kc*a-(lam-1)))) (fun d => ?_) S).trans ?_
  --> d : Z2
  --> ⊢ FF d a ≤ lam * (G (a / (1 + 2 * a * gfar)) (Rz d) / (1 + 2 * a * gfar) + if d ∈ Bx 6 then Ec d a - Ei d a else 0) + (Kc * a - (lam - 1)) * (G a (Rz d) - if d = 0 then 1 else 0)
  · by_cases m : d∈Bx 6
    --> m : d ∈ Bx 6
    · simp [FF,m,Ei]
    --> m : d ∉ Bx 6
    simp [FF,m,Ei,Ecfar F m h]
  --> ⊢ lam * ((Θ / (a / (1 + 2 * a * gfar)) + u) / (1 + 2 * a * gfar) + ∑ d ∈ Bx 6, (Ec d a - Ei d a)) + (Kc * a - (lam - 1)) * (Θ / a + t - 1) ≤ …
  rw [sum_sub_distrib,← Nc_eq,← Ni_eq]; rw [abs_le] at b bu
  --> b : -1e-6 ≤ t ∧ t ≤ 1e-6;  bu : -1e-6 ≤ u ∧ u ≤ 1e-6  ⊢ lam * (… + (Nc a - Ni a)) + … ≤ …
  have e : (Θ/(a/(1+2*a*gfar))+u)/(1+2*a*gfar) ≤ Θ/a+1e-6 := by rw [add_div]; /-> ⊢ Θ / (a / (1 + 2 * a * gfar)) / (1 + 2 * a * gfar) + u / (1 + 2 * a * gfar) ≤ Θ / a + 1e-6 -/ exact add_le_add (by field_simp; rfl) (by grw [bu.2]; /-> ⊢ 1e-6 / (1 + 2 * a * gfar) ≤ 1e-6 -/ exact div_le_self (by norm_num) D)
  have w : a*(Θ/a)=Θ := by field_simp
  have l0 := sub_nonneg.2 l1
  --> l0 : 0 ≤ lam - 1
  have : t≤1 := by linarith
  linear_combination lam*e+Kc*w+(lam-1)*b.1+Kc*a*this+0.000001*k
lemma reg2 {a} (l : aone≤a) (S) : ∑ d∈S, FF d a ≤ ∑ d∈Bx 6, FF d a-far/a+Θ/a := by
  obtain ⟨l1,k,g⟩ := Ub F
  --> l1 : 1 ≤ lam;  k : 0 ≤ Kc;  g : 0 < gfar
  have a0 : 0<aone := by norm_num [aone]
  have h := a0.trans_le l
  --> h : 0 < a
  have t1 : tone≤aone := div_le_self a0.le (by nlinarith)
  obtain ⟨t,s,b⟩ := pois2 (by unfold tone; positivity) t1
  --> t : ℝ;  s : HasSum (fun d => G tone (Rz d)) (Θ / tone + t);  b : |t| ≤ 1e-6
  refine (FFle F h ((hsB (Bx 6) (FF · a)).add ((s.sub (hsB (Bx 6) fun d => G tone (Rz d))).mul_left ((lam/(2*gfar)+Kc*aone^2)/a))) (fun d => ?_) S).trans ?_
  --> d : Z2
  --> ⊢ FF d a ≤ (if d ∈ Bx 6 then FF d a else 0) + (lam / (2 * gfar) + Kc * aone ^ 2) / a * (G tone (Rz d) - if d ∈ Bx 6 then G tone (Rz d) else 0)
  · split_ifs with m
    --> m : d ∈ Bx 6
    --> ⊢ FF d a ≤ FF d a + (lam / (2 * gfar) + Kc * aone ^ 2) / a * (G tone (Rz d) - G tone (Rz d))
    · simp
    --> m : d ∉ Bx 6  ⊢ FF d a ≤ 0 + (lam / (2 * gfar) + Kc * aone ^ 2) / a * (G tone (Rz d) - 0)
    have p := G_pos a (Rz d); have p' := G_pos tone (Rz d)
    --> p : 0 < G a (Rz d);  p' : 0 < G tone (Rz d)
    have A : Ei d a≤G tone (Rz d)/(2*a*gfar) := by
      unfold Ei; gcongr ?_/?_
      --> ⊢ G (a / (1 + 2 * a * gfar)) (Rz d) ≤ G tone (Rz d)
      · apply Ganti; unfold tone; field_simp; /-> ⊢ aone * (1 + 2 * gfar * a) ≤ (1 + aone * 2 * gfar) * a -/ linarith
      --> ⊢ 2 * a * gfar ≤ 1 + 2 * a * gfar
      linarith
    have B : a*G a (Rz d)≤aone^2*G tone (Rz d)/a := by
      have r : 2/aone≤‖Rz d‖^2 := le_trans (by norm_num [aone]) (Rz_lo m)
      have := sub_nonneg.2 l
      --> this : 0 ≤ a - aone
      grw [← Ganti t1]
      --> ⊢ a * G a (Rz d) ≤ aone ^ 2 * G aone (Rz d) / a
      rw [show G aone (Rz d)=G a (Rz d)*exp ((a-aone)*‖Rz d‖^2/2)^2 by simp only [G,← exp_nat_mul,← exp_add]; congr 1; push_cast; /-> ⊢ -aone * ‖Rz d‖ ^ 2 = -a * ‖Rz d‖ ^ 2 + 2 * ((a - aone) * ‖Rz d‖ ^ 2 / 2) -/ ring]
      --> ⊢ a * G a (Rz d) ≤ aone ^ 2 * (G a (Rz d) * rexp ((a - aone) * ‖Rz d‖ ^ 2 / 2) ^ 2) / a
      grw [← r,← add_one_le_exp]; field_simp; /-> ⊢ a ^ 2 ≤ (a - aone + aone) ^ 2 -/ linarith
    simp only [FF,Ecfar F m h,if_false]; /-> ⊢ lam * Ei d a + (Kc * a - (lam - 1)) * (G a (Rz d) - 0) ≤ … -/ linear_combination lam*A+Kc*B+G a (Rz d)*l1
  --> ⊢ ∑ d ∈ Bx 6, FF d a + (lam / (2 * gfar) + Kc * aone ^ 2) / a * (Θ / tone + t - ∑ d ∈ Bx 6, G tone (Rz d)) ≤ …
  grw [(abs_le.1 b).2]; rw [← Nb_eq,far,show π*dens=Θ from rfl]; apply le_of_eq; /-> ⊢ ∑ d ∈ Bx 6, FF d a + … * (Θ / tone + 1e-6 - Nb tone) = ∑ d ∈ Bx 6, FF d a - (Θ - (lam / (2 * gfar) + Kc * aone ^ 2) * (Θ / tone + 1e-6 - Nb tone)) / a + Θ / a -/ ring
lemma reg3 {a} (l : aone≤a) (S) : ∑ d∈S, FF d a ≤ ctail/a+Θ/a := by
  obtain ⟨l1,k,g⟩ := Ub F
  --> l1 : 1 ≤ lam;  k : 0 ≤ Kc;  g : 0 < gfar
  have h : 0<a := lt_of_lt_of_le (by norm_num [aone]) l
  have : ctail=∑ d∈Bx 6, (if d=0 then 0 else lam*(1/(2*√(Gr 0 0 d*Gr 1 1 d-Gr 0 1 d^2)))+Kc)-far := by rw [bsum]; /-> ⊢ ctail = (∑ x ∈ range (2 * 6 + 1), ∑ y ∈ range (2 * 6 + 1), if (↑x - ↑6, ↑y - ↑6) = 0 then 0 else lam * (1 / (2 * √(Gr 0 0 (↑x - ↑6, ↑y - ↑6) * Gr 1 1 (↑x - ↑6, ↑y - ↑6) - Gr 0 1 (↑x - ↑6, ↑y - ↑6) ^ 2))) + Kc) - far -/ simp [ctail,Gr,gm,six]
  grw [reg2 F l,this,sub_div,sum_div]; gcongr with d
  --> d : Z2;  a✝ : d ∈ Bx 6
  --> ⊢ FF d a ≤ (if d = 0 then 0 else lam * (1 / (2 * √(Gr 0 0 d * Gr 1 1 d - Gr 0 1 d ^ 2))) + Kc) / a
  unfold FF Ec; split_ifs with z
  --> z : d = 0  ⊢ lam * 0 + (Kc * a - (lam - 1)) * (G a (Rz d) - 1) ≤ 0 / a
  · simp [z]
  --> z : ¬d = 0
  --> ⊢ lam * EG (Gr 0 0 d) (Gr 0 1 d) (Gr 1 1 d) ((Rz d).ofLp 0) ((Rz d).ofLp 1) a + (Kc * a - (lam - 1)) * (G a (Rz d) - 0) ≤ (… + Kc) / a
  obtain ⟨p,q,-⟩ := Grp F z
  --> p : 0 < Gr 0 0 d;  q : 0 < Gr 0 0 d * Gr 1 1 d - Gr 0 1 d ^ 2
  have B : a*G a (Rz d)≤1/a := by
    have := Rz_lo (r:=0) (d:=d) (by simpa [mBx,Prod.ext_iff] using (by simp [Prod.ext_iff] at z; /-> z : d.1 = 0 → ¬d.2 = 0  ⊢ 0 ≤ d.1 → d.1 ≤ 0 → 0 ≤ d.2 → 0 < d.2 -/ omega))
    --> this : 4000 * (↑0 + 1) ^ 2 ≤ ‖Rz d‖ ^ 2
    rw [G,neg_mul,exp_neg]; grw [← this,← pow_div_factorial_le_exp _ (by positivity) 2]; field_simp; /-> ⊢ ↑(Nat.factorial 2) ≤ 4000 ^ 2 * (↑0 + 1) ^ 4 -/ norm_num
  have := G_pos a (Rz d)
  --> this : 0 < G a (Rz d)
  linear_combination lam*((EGp p q (Rz d)).2 a h).2+Kc*B+G a (Rz d)*l1
lemma regi {i s} (hi : i<Ng) (h : gu i≤ s) (l : s≤gu (i+1)) (S) : ∑ d∈S, FF d (s^2) ≤ ebd i+Θ/s^2 := by
  obtain ⟨l1,k,g⟩ := Ub F
  --> l1 : 1 ≤ lam;  k : 0 ≤ Kc;  g : 0 < gfar
  obtain ⟨f0,-,-,-,q⟩ := F.2.2.2.2.2.2.2.2.2.1
  --> f0 : 0 ≤ far
  --> q : ∀ i < Ng, 1e-18 ≤ gu (i + 1) ∧ 0 < gu i ∧ gu i < gu (i + 1) ∧ gu (i + 1) < gu (i + 2) ∧ (gu (i + 1) ≤ 37 / 4096 ∨ 37 / 4096 ≤ gu i)
  obtain ⟨-,p,-,m,o⟩ := q i hi
  --> p : 0 < gu i;  m : gu (i + 1) < gu (i + 2);  o : gu (i + 1) ≤ 37 / 4096 ∨ 37 / 4096 ≤ gu i
  have s0 := p.trans_le h; have p' := s0.trans_le l
  --> s0 : 0 < s;  p' : 0 < gu (i + 1)
  have l0 : 0≤lam := by linarith
  have cc : ConvexOn ℝ (.Ioi 0) Nc := funext Nc_eq ▸ cvxs _ fun d => by
    --> d : Z2  ⊢ ConvexOn ℝ (Set.Ioi 0) (Ec d)
    unfold Ec; split_ifs with z
    --> z : d = 0  ⊢ ConvexOn ℝ (Set.Ioi 0) fun a => 0
    exacts [convexOn_const _ (convex_Ioi _),(EGp (Grp F z).1 (Grp F z).2.1 _).1]
  have ci : ConvexOn ℝ (.Ioi 0) Ni := funext Ni_eq ▸ cvxs _ fun d => (EGp g (by simp [g]) (Rz d)).1.congr fun a h => Ei_eq F d h
  have cb : ConvexOn ℝ (.Ioi 0) Nb := funext Nb_eq ▸ cvxs _ fun d => G_cvx _
  have x : s^2∈Set.Icc (gu i^2) (gu (i+1)^2) := ⟨by gcongr,by gcongr⟩
  have y : gu (i+1)^2<gu (i+2)^2 := by gcongr
  simp only [ebd,cvb,tc,ti,tl,tb,show π*dens=Θ from rfl]; split_ifs with c
  --> c : gu (i + 1) ≤ 37 / 4096
  --> ⊢ ∑ d ∈ S, FF d (s ^ 2) ≤ lam - 1 + (max (lam * Nc (gu i ^ 2) - lam * Ni (gu (i + 1) ^ 2) + (gu (i + 1) ^ 2 - gu i ^ 2) * ((lam * Ni (gu (i + 2) ^ 2) - lam * Ni (gu (i + 1) ^ 2)) / (gu (i + 2) ^ 2 - gu (i + 1) ^ 2))) (lam * Nc (gu (i + 1) ^ 2) - lam * Ni (gu (i + 1) ^ 2)) + (2 * lam + Kc) * 1e-6 + Kc * Θ) + Θ / s ^ 2
  · have := cvxb (cc.smul l0) (ci.smul l0) (by positivity) x y
    --> this : lam • Nc (s ^ 2) - lam • Ni (s ^ 2) ≤ max (lam • Nc (gu i ^ 2) - lam • Ni (gu (i + 1) ^ 2) + (gu (i + 1) ^ 2 - gu i ^ 2) * ((lam • Ni (gu (i + 2) ^ 2) - lam • Ni (gu (i + 1) ^ 2)) / (gu (i + 2) ^ 2 - gu (i + 1) ^ 2))) (lam • Nc (gu (i + 1) ^ 2) - lam • Ni (gu (i + 1) ^ 2))
    simp only [smul_eq_mul] at this
    --> this : lam * Nc (s ^ 2) - lam * Ni (s ^ 2) ≤ max (lam * Nc (gu i ^ 2) - lam * Ni (gu (i + 1) ^ 2) + (gu (i + 1) ^ 2 - gu i ^ 2) * ((lam * Ni (gu (i + 2) ^ 2) - lam * Ni (gu (i + 1) ^ 2)) / (gu (i + 2) ^ 2 - gu (i + 1) ^ 2))) (lam * Nc (gu (i + 1) ^ 2) - lam * Ni (gu (i + 1) ^ 2))
    linarith [reg1 F (a:=s^2) (by positivity) (by unfold aone; grw [l,c]) S]
  --> c : ¬gu (i + 1) ≤ 37 / 4096  ⊢ (long)
  have := cvxb ((cc.smul l0).add (cb.smul (c:=Kc*gu (i+1)^2) (by positivity))) ((cb.smul (sub_nonneg.2 l1)).add ((convexOn_zpow (-1)).smul f0)) (by positivity) x y
  simp only [smul_eq_mul,Pi.add_apply,zpow_neg_one,inv_eq_one_div] at this
  have r := reg2 F (a:=s^2) (by unfold aone; grw [o.resolve_left c,h]) S
  --> r : ∑ d ∈ S, FF d (s ^ 2) ≤ ∑ d ∈ Bx 6, FF d (s ^ 2) - far / s ^ 2 + Θ / s ^ 2  ⊢ (long)
  have z : (0:Z2)∈Bx 6 := by simp [mBx]
  have b : 0≤Nb (s^2)-1 := by simpa [Nb_eq] using single_le_sum (fun d _ => (G_pos (s^2) (Rz d)).le) z
  conv_rhs at r => simp only [FF,sum_add_distrib,← mul_sum,sum_sub_distrib,← Nb_eq,← Nc_eq,sum_ite_eq',z,if_true]
  --> r : ∑ d ∈ S, FF d (s ^ 2) ≤ lam * Nc (s ^ 2) + (Kc * s ^ 2 - (lam - 1)) * (Nb (s ^ 2) - 1) - far / s ^ 2 + Θ / s ^ 2
  --> ⊢ (long)
  linear_combination this+r+Kc*(Nb (s^2)-1)*x.2
theorem major : ∃ M, HI (volume.restrict (.Ioi 1e-18)) M (∑ i∈range Ng, ebd i*(gv (i+1)-gv i)+ctail/gv Ng) ∧ ∀ s>1e-18, ∀ S, ∑ d∈S, FF d (s^2)≤M s+Θ/s^2 := by
  obtain ⟨-,g0,gN,-,q⟩ := F.2.2.2.2.2.2.2.2.2.1
  --> g0 : gu 0 ≤ 1e-18;  gN : 37 / 4096 ≤ gu Ng
  --> q : ∀ i < Ng, 1e-18 ≤ gu (i + 1) ∧ 0 < gu i ∧ gu i < gu (i + 1) ∧ gu (i + 1) < gu (i + 2) ∧ (gu (i + 1) ≤ 37 / 4096 ∨ 37 / 4096 ≤ gu i)
  have this (k) (h : k≤Ng) : ∃ M, HI (volume.restrict (.Ioi (gv k))) M (∑ i∈Ico k Ng, ebd i*(gv (i+1)-gv i)+ctail/gv Ng) ∧ ∀ s>gv k, ∀ S, ∑ d∈S, FF d (s^2)≤M s+Θ/s^2 := by
    induction h using Nat.decreasingInduction with
    --> ⊢ ∃ M, HI (volume.restrict (Set.Ioi (gv Ng))) M (∑ i ∈ Ico Ng Ng, ebd i * (gv (i + 1) - gv i) + ctail / gv Ng) ∧ ∀ s > gv Ng, …
    | self => exact ⟨fun s => ctail/s^2,((powI (by unfold gv; positivity) 0).mul ctail).to (fun _ => by ring) (by simp; ring),fun s h => reg3 F (by unfold aone; gcongr; /-> s : ℝ;  h : s > gv Ng  ⊢ 37 / 4096 ≤ s -/ exact gN.trans ((le_max_left ..).trans h.le))⟩
    | of_succ k h ih =>
      --> h : k < Ng
      --> ih : ∃ M, HI (volume.restrict (Set.Ioi (gv (k + 1)))) M (∑ i ∈ Ico (k + 1) Ng, ebd i * (gv (i + 1) - gv i) + ctail / gv Ng) ∧ ∀ s > gv (k + 1), ∀ (S : Finset Z2), ∑ d ∈ S, FF d (s ^ 2) ≤ M s + Θ / s ^ 2
      obtain ⟨M,i,b⟩ := ih
      --> M : ℝ → ℝ
      --> i : HI (volume.restrict (Set.Ioi (gv (k + 1)))) M (∑ i ∈ Ico (k + 1) Ng, ebd i * (gv (i + 1) - gv i) + ctail / gv Ng)
      --> b : ∀ s > gv (k + 1), ∀ (S : Finset Z2), ∑ d ∈ S, FF d (s ^ 2) ≤ M s + Θ / s ^ 2
      obtain ⟨a,-,c,-⟩ := q k h
      --> a : 1e-18 ≤ gu (k + 1);  c : gu k < gu (k + 1)
      have l : gv k≤gv (k+1) := max_le_max c.le le_rfl
      have j := HI.ioc _ _ (ebd k) 0 l
      --> j : HI (volume.restrict (Set.Ioc (gv k) (gv (k + 1)))) (fun s => ebd k + 0 * s) (ebd k * (gv (k + 1) - gv k) + 0 * (gv (k + 1) ^ 2 - gv k ^ 2) / 2)
      rw [← Measure.restrict_restrict_of_subset (Set.Ioi_subset_Ioi l)] at i
      --> i : HI ((volume.restrict (Set.Ioi (gv k))).restrict (Set.Ioi (gv (k + 1)))) M …
      rw [← Measure.restrict_restrict_of_subset Set.Ioc_subset_Ioi_self] at j
      --> j : HI ((volume.restrict (Set.Ioi (gv k))).restrict (Set.Ioc (gv k) (gv (k + 1)))) (fun s => ebd k + 0 * s) …
      refine ⟨_,((i.ind measurableSet_Ioi).add (j.ind measurableSet_Ioc)).to (fun _ => rfl) (by rw [sum_eq_sum_Ico_succ_bot h]; ring),fun s p S => ?_⟩
      --> s : ℝ;  p : s > gv k;  S : Finset Z2
      --> ⊢ ∑ d ∈ S, FF d (s ^ 2) ≤ (Set.Ioi (gv (k + 1))).indicator M s + (Set.Ioc (gv k) (gv (k + 1))).indicator (fun s => ebd k + 0 * s) s + Θ / s ^ 2
      rcases lt_or_ge (gv (k+1)) s with c|c
      --> c : gv (k + 1) < s
      · simpa [c,c.not_ge] using b s c S
      --> c : s ≤ gv (k + 1)
      simpa [c,c.not_gt,p.lt] using regi F h ((le_max_left ..).trans p.le) (c.trans (max_le le_rfl a)) S
  simpa only [show gv 0=1e-18 from max_eq_right g0,range_eq_Ico] using this 0 (by simp)
end
end
section
open MeasureTheory Real Finset Topology Numerics Matrix
noncomputable section
lemma invm {ι : Type} [Fintype ι] [DecidableEq ι] (A : Matrix ι ι ℝ) (b : ι → ι → ℝ) {ε β} (e : ε<1)
    (h : ∀ j, ∑ i, |A i⬝ᵥb j-if i=j then 1 else 0| ≤ ε) (k : ∀ j, √(b j⬝ᵥb j)≤β) :
    Function.Bijective A.mulVec ∧ ∀ j, ∃ v, A*ᵥv=Pi.single j 1 ∧ v⬝ᵥv ≤ (√(b j⬝ᵥb j)+ε*(β/(1-ε)))^2 := by
  have d : (A*(of b)ᵀ).det≠0 := det_ne_zero_of_sum_col_lt_diag fun j => by
    --> j : ι  ⊢ ∑ i ∈ univ.erase j, ‖(A * (of b)ᵀ) i j‖ < ‖(A * (of b)ᵀ) j j‖
    have := h j
    --> this : ∑ i, |A i ⬝ᵥ b j - if i = j then 1 else 0| ≤ ε
    rw [← add_sum_erase _ _ (mem_univ j),if_pos rfl,sum_congr rfl fun i m => by rw [if_neg (ne_of_mem_erase m),sub_zero]] at this
    --> this : |A j ⬝ᵥ b j - 1| + ∑ i ∈ univ.erase j, |A i ⬝ᵥ b j| ≤ ε
    change ∑ i∈univ.erase j, |A i⬝ᵥb j| < |A j⬝ᵥb j|
    linarith [le_abs_self (A j⬝ᵥb j),neg_le_abs (A j⬝ᵥb j-1)]
  have u : IsUnit A := (isUnit_iff_isUnit_det _).2 (left_ne_zero_of_mul (det_mul A _ ▸ d)).isUnit
  have bi : Function.Bijective A.mulVec := ⟨mulVec_injective_iff_isUnit.2 u,mulVec_surjective_iff_isUnit.2 u⟩
  choose v hv using fun j => bi.2 (Pi.single j 1)
  --> v : ι → ι → ℝ;  hv : ∀ (j : ι), A *ᵥ v j = Pi.single j 1
  refine ⟨bi,fun j => ⟨v j,hv j,?_⟩⟩
  --> j : ι  ⊢ v j ⬝ᵥ v j ≤ (√(b j ⬝ᵥ b j) + ε * (β / (1 - ε))) ^ 2
  have n (v : ι → ℝ) : √(v⬝ᵥv)=‖WithLp.toLp 2 v‖ := by simp [EuclideanSpace.norm_eq,dotProduct,sq]
  obtain ⟨m,-,hm⟩ := exists_max_image univ (fun j => √(v j⬝ᵥv j)) ⟨j,mem_univ _⟩
  --> m : ι;  hm : ∀ x' ∈ univ, √(v x' ⬝ᵥ v x') ≤ √(v m ⬝ᵥ v m)
  have l (j) : √(v j⬝ᵥv j) ≤ √(b j⬝ᵥb j)+ε*√(v m⬝ᵥv m) := by
    have : v j=b j-∑ i, (A i⬝ᵥb j-if i=j then 1 else 0)•v i := bi.1 (by
      --> ⊢ A *ᵥ v j = A *ᵥ (b j - ∑ i, (A i ⬝ᵥ b j - if i = j then 1 else 0) • v i)
      simp only [mulVec_sub,mulVec_sum,mulVec_smul,hv]; ext i; /-> i : ι  ⊢ Pi.single j 1 i = (A *ᵥ b j - ∑ x, (A x ⬝ᵥ b j - if x = j then 1 else 0) • Pi.single x 1) i -/ simp [Pi.single_apply,mulVec])
    simp only [n] at hm ⊢
    --> hm : ∀ x' ∈ univ, ‖WithLp.toLp 2 (v x')‖ ≤ ‖WithLp.toLp 2 (v m)‖
    --> ⊢ ‖WithLp.toLp 2 (v j)‖ ≤ ‖WithLp.toLp 2 (b j)‖ + ε * ‖WithLp.toLp 2 (v m)‖
    rw [this,WithLp.toLp_sub,WithLp.toLp_sum]; grw [norm_sub_le,norm_sum_le,← h j,sum_mul]; gcongr with i t
    --> i : ι;  t : i ∈ univ
    --> ⊢ ‖WithLp.toLp 2 ((A i ⬝ᵥ b j - if i = j then 1 else 0) • v i)‖ ≤ |A i ⬝ᵥ b j - if i = j then 1 else 0| * ‖WithLp.toLp 2 (v m)‖
    rw [WithLp.toLp_smul,norm_smul,norm_eq_abs]; /-> ⊢ … * ‖WithLp.toLp 2 (v i)‖ ≤ |A i ⬝ᵥ b j - if i = j then 1 else 0| * ‖WithLp.toLp 2 (v m)‖ -/ grw [hm i t]
  have e0 : 0≤ε := le_trans (by positivity) (h j)
  refine (sqrt_le_iff.1 ((l j).trans ?_)).2
  --> ⊢ √(b j ⬝ᵥ b j) + ε * √(v m ⬝ᵥ v m) ≤ √(b j ⬝ᵥ b j) + ε * (β / (1 - ε))
  gcongr; rw [le_div_iff₀ (by linarith)]; /-> ⊢ √(v m ⬝ᵥ v m) * (1 - ε) ≤ β -/ linarith [l m,k m]
lemma transfer {ι : Type} [Fintype ι] {N} (L : (ι → ℝ) ≃L[ℝ] Cf N) (R : Cf N) (f : Rg (ι → ℝ)) (cs : HasCompactSupport f) :
    ∃ g : Rg (Cf N), ∃ c>0, HasCompactSupport g ∧ (∀ u, g (R+L u)=f u) ∧ (∀ u v, dd (L v) g (R+L u)=dd v f u) ∧ ∀ h : Cf N → ℝ, ∫ x, h x=c*∫ u, h (R+L u) := by
  have k : HasCompactSupport fun x => f (L.symm (x-R)) := (cs.comp_homeomorph L.symm.toHomeomorph).comp_homeomorph (.subRight R)
  refine ⟨mkR _ (k.hasTemperateGrowth (f.sm.comp (by fun_prop))),Measure.addHaarScalarFactor (volume : Measure (Cf N)) (volume.map L),Measure.addHaarScalarFactor_pos_of_isAddHaarMeasure _ _,k,by simp,fun u v => ?_,fun h => ?_⟩
  --> u v : ι → ℝ  ⊢ ((dd (L v)) (mkR (fun x => f (L.symm (x - R))) ⋯)) (R + L u) = ((dd v) f) u
  · exact congr($(((f.diff _).hasFDerivAt.comp (R+L u) (L.symm.hasFDerivAt.comp _ ((hasFDerivAt_id _).sub_const R))).fderiv) (L v)).trans (by simp [dd_a])
  --> h : Cf N → ℝ
  --> ⊢ ∫ (x : Cf N), h x = ↑(volume.addHaarScalarFactor (Measure.map (⇑L) volume)) * ∫ (u : ι → ℝ), h (R + L u)
  rw [← integral_add_left_eq_self h R]
  --> ⊢ ∫ (x : Cf N), h (R + x) ∂volume = …
  conv_lhs => rw [Measure.isAddLeftInvariant_eq_smul (volume : Measure (Cf N)) (volume.map L),integral_smul_nnreal_measure]
  --> ⊢ volume.addHaarScalarFactor (Measure.map (⇑L) volume) • ∫ (x : Cf N), h (R + x) ∂Measure.map (⇑L) volume = …
  erw [L.toHomeomorph.measurableEmbedding.integral_map]; /-> ⊢ … • ∫ (x : ι → ℝ), h (R + L.toHomeomorph x) ∂volume = … -/ rfl
abbrev Gp (n : ℕ) := ZMod n × ZMod n
abbrev Ix (n : ℕ) := Gp n × Fin 2
abbrev Cx (n : ℕ) := Gp n × Fin 3 × Bool
variable {n : ℕ} [NeZero n]
def pj : Z2 →+ Gp n := (Int.castAddHom _).prodMap (Int.castAddHom _)
lemma pj_a (d) : (pj d : Gp n) = ((d.1:ZMod n),(d.2:ZMod n)) := rfl
lemma pj_inj {d e : Z2} (h : d.1-e.1<n ∧ e.1-d.1<n ∧ d.2-e.2<n ∧ e.2-d.2<n) : (pj d : Gp n)=pj e ↔ d=e := by
  refine ⟨fun k => ?_,congr_arg _⟩
  --> k : pj d = pj e  ⊢ d = e
  simp only [pj_a,Prod.ext_iff,ZMod.intCast_eq_intCast_iff_dvd_sub] at k ⊢
  --> k : ↑n ∣ e.1 - d.1 ∧ ↑n ∣ e.2 - d.2  ⊢ d.1 = e.1 ∧ d.2 = e.2
  have := Int.eq_zero_of_dvd_of_natAbs_lt_natAbs k.1 (by omega); have := Int.eq_zero_of_dvd_of_natAbs_lt_natAbs k.2 (by omega); /-> this✝ : e.1 - d.1 = 0;  this : e.2 - d.2 = 0 -/ omega
lemma sumT (n1 : 200≤n) (i : Gp n) {T : Gp n → ℝ} {H : Z2 → ℝ} (r) (hr : r≤20) (h : ∀ d∈Bx (n-60), T (i-pj d)=H d) (z : ∀ d∉Bx r, H d=0) : ∑ z, T z=∑ d∈Bx r, H d := by
  symm; refine sum_of_injOn (fun d => i-pj d) (fun a p b q e => (pj_inj ?_).1 (sub_right_injective e)) (by simp [Set.MapsTo]) (fun y _ m => ?_) fun d m => (h d (by rw [mBx] at *; omega)).symm
  --> a : Z2;  p : a ∈ ↑(Bx r);  b : Z2;  q : b ∈ ↑(Bx r)
  --> e : (fun d => i - pj d) a = (fun d => i - pj d) b
  --> ⊢ a.1 - b.1 < ↑n ∧ b.1 - a.1 < ↑n ∧ a.2 - b.2 < ↑n ∧ b.2 - a.2 < ↑n
  · simp only [mem_coe,mBx] at p q; /-> p : -↑r ≤ a.1 ∧ a.1 ≤ ↑r ∧ -↑r ≤ a.2 ∧ a.2 ≤ ↑r;  q : -↑r ≤ b.1 ∧ b.1 ≤ ↑r ∧ -↑r ≤ b.2 ∧ b.2 ≤ ↑r -/ omega
  --> y : Gp n;  x✝ : y ∈ univ;  m : y ∉ (fun d => i - pj d) '' ↑(Bx r)  ⊢ T y = 0
  obtain ⟨d,b,rfl⟩ : ∃ d∈Bx (n-60), i-pj d=y := ⟨((i-y).1.valMinAbs,(i-y).2.valMinAbs),by
    --> ⊢ ((i - y).1.valMinAbs, (i - y).2.valMinAbs) ∈ Bx (n - 60)
    have := (i-y).1.natAbs_valMinAbs_le; have := (i-y).2.natAbs_valMinAbs_le; simp only [mBx]; omega,by ext <;> simp [pj_a]⟩
  --> ⊢ T (i - pj d) = 0
  rw [h d b,z d fun k => m ⟨d,k,rfl⟩]
def vc (i : ℕ) (z : Gp n) : Ix n → ℝ := ∑ p∈range (wd i*wd i), fun a => if a.1=z+pj (off i p) then kd i p a.2 else 0
lemma vdot (n1 : 200≤n) (i j) (z y : Gp n) (d) (e : y=z+pj d) (h : d∈Bx (n-40)) : vc i z⬝ᵥvc j y=DZ i j d := by
  rw [DZ_eq,vc,sum_dotProduct]; refine sum_congr rfl fun p a => ?_
  --> p : ℕ;  a : p ∈ range (wd i * wd i)
  --> ⊢ (fun a => if a.1 = z + pj (off i p) then kd i p ↑a.2 else 0) ⬝ᵥ vc j y = ∑ q ∈ range (wd j * wd j), if off i p = d + off j q then ∑ k ∈ range 2, kd i p k * kd j q k else 0
  rw [vc,dotProduct_sum]; refine sum_congr rfl fun q b => ?_
  --> q : ℕ;  b : q ∈ range (wd j * wd j)
  --> ⊢ (… ⬝ᵥ fun a => if a.1 = y + pj (off j q) then kd j q ↑a.2 else 0) = …
  have w (i) : wd i≤33 := by unfold wd; /-> ⊢ (if i < 2 then 7 else 33) ≤ 33 -/ split_ifs <;> omega
  have : (pj (d+off j q) : Gp n)=pj (off i p) ↔ _ := pj_inj (by have := off_b a; have := off_b b; have := w i; have := w j; rw [mBx] at h; simp; omega)
  --> this : pj (d + off j q) = pj (off i p) ↔ d + off j q = off i p
  rw [dotProduct,Fintype.sum_prod_type_right]; simp only [mul_ite,mul_zero,sum_ite_eq',mem_univ,if_true,e,add_assoc,← map_add,add_right_inj,this,eq_comm (a:=off i p)]
  --> ⊢ ∑ x, (if d + off j q = off i p then kd i p ↑x else 0) * kd j q ↑x = if d + off j q = off i p then ∑ k ∈ range 2, kd i p k * kd j q k else 0
  split_ifs <;> simp [sum_range_succ]
lemma vdot0 (n1 : 200≤n) (i j) (z : Gp n) : vc i z⬝ᵥvc j z=dz i j 0 0 := by simpa [DZ] using vdot n1 i j z z 0 (by simp) (by simp [mBx])
lemma vsup {i} (h : i<2) {z : Gp n} {a} (k : vc i z a≠0) : ∃ d : Z2, a.1=z+pj d ∧ 0≤d.1 ∧ d.1<7 ∧ 0≤d.2 ∧ d.2<7 := by
  rw [vc,Finset.sum_apply] at k
  --> k : (∑ c ∈ range (wd i * wd i), if a.1 = z + pj (off i c) then kd i c ↑a.2 else 0) ≠ 0
  obtain ⟨p,m,k⟩ := exists_ne_zero_of_sum_ne_zero k
  --> p : ℕ;  m : p ∈ range (wd i * wd i);  k : (if a.1 = z + pj (off i p) then kd i p ↑a.2 else 0) ≠ 0
  exact ⟨_,(ite_ne_right_iff.1 k).1,by have := off_b m; /-> this : 0 ≤ (off i p).1 ∧ (off i p).1 < ↑(wd i) ∧ 0 ≤ (off i p).2 ∧ (off i p).2 < ↑(wd i)  ⊢ 0 ≤ (off i p).1 ∧ (off i p).1 < 7 ∧ 0 ≤ (off i p).2 ∧ (off i p).2 < 7 -/ rwa [wd,if_pos h] at this⟩
def l0 (t : ℕ) (z : Gp n) := vc (t%2) z-bt t•vc (t%2) (z+pj (1,0))
def ll (c : Cx n) := (if c.2.2 then rho c.2.1 else -rho c.2.1)•l0 c.2.1 c.1
lemma ldot (n1 : 200≤n) (t m) (z y : Gp n) (d) (e : y=z+pj d) (h : d∈Bx (n-60)) : l0 t z⬝ᵥvc m y=ld t m d.1 d.2 := by
  rw [mBx] at h
  --> h : -↑(n - 60) ≤ d.1 ∧ d.1 ≤ ↑(n - 60) ∧ -↑(n - 60) ≤ d.2 ∧ d.2 ≤ ↑(n - 60)
  rw [l0,sub_dotProduct,smul_dotProduct,vdot n1 _ _ _ _ d e (by rw [mBx]; omega),vdot n1 _ _ _ _ (d-(1,0)) (by simp [e]) (by simp [mBx]; omega)]; /-> ⊢ DZ (t % 2) m d - bt t • DZ (t % 2) m (d - (1, 0)) = ld t m ↑d.1 ↑d.2 -/ simp [ld,DZ]
def Spt (z : Gp n) (v : Ix n → ℝ) := ∀ a, v a≠0 → ∃ d : Z2, a.1=z+pj d ∧ 0≤d.1 ∧ d.1<8 ∧ 0≤d.2 ∧ d.2<7
lemma vS {i} (h : i<2) (z : Gp n) : Spt z (vc i z) := fun a k => (vsup h k).imp fun d h => ⟨h.1,by omega⟩
lemma lS (c : Cx n) : Spt c.1 (ll c) := fun a k => by
  --> ⊢ ∃ d, a.1 = c.1 + pj d ∧ 0 ≤ d.1 ∧ d.1 < 8 ∧ 0 ≤ d.2 ∧ d.2 < 7
  have m := Nat.mod_lt c.2.1 two_pos
  --> m : ↑c.2.1 % 2 < 2
  by_cases h : vc (c.2.1%2) c.1 a=0
  --> h : vc (↑c.2.1 % 2) c.1 a = 0
  · obtain ⟨d,e,b⟩ := vsup m (z:=c.1+pj (1,0)) (a:=a) fun e => right_ne_zero_of_mul k (by simp [l0,h,e])
    --> d : Z2;  e : a.1 = c.1 + pj (1, 0) + pj d;  b : 0 ≤ d.1 ∧ d.1 < 7 ∧ 0 ≤ d.2 ∧ d.2 < 7
    exact ⟨(1,0)+d,by simp [e,add_assoc],by simp; /-> ⊢ 0 ≤ 1 + d.1 ∧ 1 + d.1 < 8 ∧ 0 ≤ d.2 ∧ d.2 < 7 -/ omega⟩
  --> h : ¬vc (↑c.2.1 % 2) c.1 a = 0
  exact vS m _ a h
lemma nbr (F : Facts) (z : Gp n) : ∃ T : Finset (Cx n), (∀ t, (z,t)∈T) ∧ (∀ v, Spt z v → Lv ll T v) ∧ ∑ c∈T, xp c.2.1≤dl := by
  obtain ⟨B,m,c⟩ : ∃ B : Finset Z2, (∀ d, d∈B ↔ (-7,-6)≤d ∧ d≤(7,6)) ∧ B.card=195 := ⟨_,fun _ => mem_Icc,by simp [card_Icc_prod]⟩
  refine ⟨B.image (z+pj ·) ×ˢ univ,fun t => mem_product.2 ⟨mem_image.2 ⟨0,by simp [m,Prod.le_def]⟩,mem_univ _⟩,fun v h c a p q => ?_,?_⟩
  --> v : Ix n → ℝ;  h : Spt z v;  c : Cx n;  a : Ix n;  p : v a ≠ 0;  q : ll c a ≠ 0
  --> ⊢ c ∈ image (fun x => z + pj x) B ×ˢ univ
  · obtain ⟨d,e,b⟩ := h a p; obtain ⟨d',e',b'⟩ := lS c a q
    --> d : Z2;  e : a.1 = z + pj d;  b : 0 ≤ d.1 ∧ d.1 < 8 ∧ 0 ≤ d.2 ∧ d.2 < 7;  d' : Z2
    --> e' : a.1 = c.1 + pj d';  b' : 0 ≤ d'.1 ∧ d'.1 < 8 ∧ 0 ≤ d'.2 ∧ d'.2 < 7
    exact mem_product.2 ⟨mem_image.2 ⟨d-d',by simp [m,Prod.le_def]; omega,by rw [map_sub]; linear_combination e'-e⟩,mem_univ _⟩
  --> ⊢ ∑ c ∈ image (fun x => z + pj x) B ×ˢ univ, xp ↑c.2.1 ≤ dl
  have p : 0≤∑ t : Fin 3 × Bool, xp t.1 := sum_nonneg fun t _ => (F.2.2.2.2.2.2.1.2 _ t.1.2).1
  simp only [sum_product,sum_const,nsmul_eq_mul]; grw [card_image_le,c]; simp [dl,sum_range,Fintype.sum_prod_type,← Finset.mul_sum]; /-> ⊢ 195 * (2 * ∑ i, xp ↑i) ≤ 390 * ∑ i, xp ↑i -/ linarith
def Qv (v : Ix n → ℝ) := ∑ c : Cx n, xp c.2.1*(ll c⬝ᵥv)^2
lemma Qv_eq (v : Ix n → ℝ) : Qv v=∑ t∈range 3, 2*xp t*rho t^2*∑ z, (l0 t z⬝ᵥv)^2 := by
  rw [Qv,Fintype.sum_prod_type_right,Fintype.sum_prod_type,sum_range]; congr! 1; simp [ll,mul_pow,← Finset.mul_sum]; /-> x✝ : Fin 3;  a✝ : x✝ ∈ univ  ⊢ xp ↑x✝ * (rho ↑x✝ ^ 2 * ∑ i, (l0 (↑x✝) i ⬝ᵥ v) ^ 2 + rho ↑x✝ ^ 2 * ∑ i, (l0 (↑x✝) i ⬝ᵥ v) ^ 2) = 2 * xp ↑x✝ * rho ↑x✝ ^ 2 * ∑ z, (l0 (↑x✝) z ⬝ᵥ v) ^ 2 -/ ring
lemma Qvc (n1 : 200≤n) {m} (h : m<2) (z : Gp n) : Qv (vc m z)=Qm m := by
  rw [Qv_eq,Qm]; congr! 2 with t
  --> t : ℕ;  a✝ : t ∈ range 3
  --> ⊢ ∑ z_1, (l0 t z_1 ⬝ᵥ vc m z) ^ 2 = ∑ x ∈ range 15, ∑ y ∈ range 15, ld t m (↑x - 7) (↑y - 7) ^ 2
  rw [sumT n1 z (H:=fun d => ld t m d.1 d.2^2) 7 (by simp) (fun d b => by rw [ldot n1 _ _ _ _ d (by simp) b]),bsum]
  --> ⊢ ∑ x ∈ range (2 * 7 + 1), ∑ y ∈ range (2 * 7 + 1), ld t m ↑(↑x - ↑7, ↑y - ↑7).1 ↑(↑x - ↑7, ↑y - ↑7).2 ^ 2 = …
  · simp
  --> ⊢ ∀ d ∉ Bx 7, ld t m ↑d.1 ↑d.2 ^ 2 = 0
  intro d b; rw [mBx] at b
  --> d : Z2;  b : ¬(-↑7 ≤ d.1 ∧ d.1 ≤ ↑7 ∧ -↑7 ≤ d.2 ∧ d.2 ≤ ↑7)
  have p := @DZ0 (t%2) m d (by unfold wd; /-> ⊢ ¬(-↑(if m < 2 then 7 else 33) < d.1 ∧ d.1 < ↑(if t % 2 < 2 then 7 else 33) ∧ -↑(if m < 2 then 7 else 33) < d.2 ∧ d.2 < ↑(if t % 2 < 2 then 7 else 33)) -/ split_ifs <;> omega)
  --> p : DZ (t % 2) m d = 0
  have q := @DZ0 (t%2) m (d-(1,0)) (by simp only [wd,Prod.fst_sub,Prod.snd_sub]; /-> ⊢ ¬(-↑(if m < 2 then 7 else 33) < d.1 - 1 ∧ d.1 - 1 < ↑(if t % 2 < 2 then 7 else 33) ∧ -↑(if m < 2 then 7 else 33) < d.2 - 0 ∧ d.2 - 0 < ↑(if t % 2 < 2 then 7 else 33)) -/ split_ifs <;> omega)
  --> q : DZ (t % 2) m (d - (1, 0)) = 0
  simp [DZ] at p q; /-> p : dz (t % 2) m ↑d.1 ↑d.2 = 0;  q : dz (t % 2) m (↑d.1 - 1) ↑d.2 = 0 -/ simp [ld,p,q]
def Am : Matrix (Ix n) (Ix n) ℝ := fun i => vc i.2 i.1
lemma Aminv (F : Facts) (n1 : 200≤n) : Function.Bijective (Am (n:=n)).mulVec ∧ ∃ v : Ix n → Ix n → ℝ, (∀ j, Am*ᵥv j=Pi.single j 1) ∧ ∀ z, ∑ m, (v (z,m)⬝ᵥv (z,m)/4+Qv (v (z,m))) ≤ kin := by
  obtain ⟨e,h⟩ := F.2.2.2.2.2.2.2.2.1
  --> e : rp 3 < 1
  --> h : ∀ m < 2, ∑ k ∈ range 2, ∑ x ∈ range 39, ∑ y ∈ range 39, |dz k (m + 2) (↑x - 19 - 13) (↑y - 19 - 13) - if ↑x - 19 = 0 ∧ ↑y - 19 = 0 ∧ k = m then 1.0 else 0| ≤ rp 3 ∧ √(dz (m + 2) (m + 2) 0 0) ≤ rp 4
  obtain ⟨b,k⟩ := invm (Am (n:=n)) (fun j => vc (j.2+2) (j.1-pj (13,13))) e (fun j => by
    --> j : Ix n  ⊢ ∑ i, |Am i ⬝ᵥ vc (↑j.2 + 2) (j.1 - pj (13, 13)) - if i = j then 1 else 0| ≤ rp 3
    refine le_trans (le_of_eq ?_) (h _ j.2.2).1
    --> ⊢ … = ∑ k ∈ range 2, ∑ x ∈ range 39, ∑ y ∈ range 39, |dz k (↑j.2 + 2) (↑x - 19 - 13) (↑y - 19 - 13) - if ↑x - 19 = 0 ∧ ↑y - 19 = 0 ∧ k = ↑j.2 then 1.0 else 0|
    rw [Fintype.sum_prod_type_right,sum_range]; congr! 1 with k
    --> k : Fin 2;  a✝ : k ∈ univ
    --> ⊢ ∑ x, |Am (x, k) ⬝ᵥ vc (↑j.2 + 2) (j.1 - pj (13, 13)) - if (x, k) = j then 1 else 0| = ∑ x ∈ range 39, ∑ y ∈ range 39, |dz (↑k) (↑j.2 + 2) (↑x - 19 - 13) (↑y - 19 - 13) - if ↑x - 19 = 0 ∧ ↑y - 19 = 0 ∧ ↑k = ↑j.2 then 1.0 else 0|
    rw [sumT n1 j.1 (H:=fun d => |DZ k (j.2+2) (d-(13,13))-if d=0 ∧ k=j.2 then 1 else 0|) 19 (by simp),bsum]
    --> ⊢ ∑ x ∈ range (2 * 19 + 1), ∑ y ∈ range (2 * 19 + 1), |DZ (↑k) (↑j.2 + 2) ((↑x - ↑19, ↑y - ↑19) - (13, 13)) - if (↑x - ↑19, ↑y - ↑19) = 0 ∧ k = j.2 then 1 else 0| = …
    · norm_num [DZ,and_assoc,Fin.ext_iff,← Int.cast_inj (α:=ℝ)]
    --> ⊢ ∀ d ∈ Bx (n - 60), |Am (j.1 - pj d, k) ⬝ᵥ vc (↑j.2 + 2) (j.1 - pj (13, 13)) - if (j.1 - pj d, k) = j then 1 else 0| = |DZ (↑k) (↑j.2 + 2) (d - (13, 13)) - if d = 0 ∧ k = j.2 then 1 else 0|
    · intro d m; rw [mBx] at m
      --> d : Z2;  m : -↑(n - 60) ≤ d.1 ∧ d.1 ≤ ↑(n - 60) ∧ -↑(n - 60) ≤ d.2 ∧ d.2 ≤ ↑(n - 60)
      have := @pj_inj n _ d 0 (by simp; omega); rw [map_zero] at this
      --> this : pj d = 0 ↔ d = 0
      rw [Am,vdot n1 _ _ _ _ (d-(13,13)) (by simp) (by simp [mBx]; omega)]; /-> ⊢ |DZ (↑(j.1 - pj d, k).2) (↑j.2 + 2) (d - (13, 13)) - …| = … -/ simp only [Prod.ext_iff (y:=j),sub_eq_self,this]
    --> ⊢ ∀ d ∉ Bx 19, |DZ (↑k) (↑j.2 + 2) (d - (13, 13)) - if d = 0 ∧ k = j.2 then 1 else 0| = 0
    intro d m
    --> d : Z2;  m : d ∉ Bx 19
    rw [if_neg (by rintro ⟨rfl,-⟩; simp [mBx] at m),DZ0 (by rw [mBx] at m; simp only [wd,Prod.fst_sub,Prod.snd_sub]; split_ifs <;> omega)]; simp) (fun j => by rw [vdot0 n1]; /-> j : Ix n  ⊢ √(dz (↑j.2 + 2) (↑j.2 + 2) 0 0) ≤ ?m.121 -/ exact (h _ j.2.2).2)
  --> b : Function.Bijective Am.mulVec
  --> k : ∀ (j : Ix n), ∃ v, Am *ᵥ v = Pi.single j 1 ∧ v ⬝ᵥ v ≤ (√(vc (↑j.2 + 2) (j.1 - pj (13, 13)) ⬝ᵥ vc (↑j.2 + 2) (j.1 - pj (13, 13))) + rp 3 * (rp 4 / (1 - rp 3))) ^ 2
  choose v a l using k
  --> v : Ix n → Ix n → ℝ;  a : ∀ (j : Ix n), Am *ᵥ v j = Pi.single j 1
  --> l : ∀ (j : Ix n), v j ⬝ᵥ v j ≤ (√(vc (↑j.2 + 2) (j.1 - pj (13, 13)) ⬝ᵥ vc (↑j.2 + 2) (j.1 - pj (13, 13))) + rp 3 * (rp 4 / (1 - rp 3))) ^ 2
  refine ⟨b,v,a,fun z => ?_⟩
  --> z : Gp n
  rw [kin,sum_range]; gcongr with m
  --> m : Fin 2;  a✝ : m ∈ univ
  --> ⊢ v (z, m) ⬝ᵥ v (z, m) ≤ (√(dz (↑m + 2) (↑m + 2) 0 0) + rp 3 * (rp 4 / (1 - rp 3))) ^ 2
  · simpa only [vdot0 n1] using l (z,m)
  --> m : Fin 2;  a✝ : m ∈ univ
  --> ⊢ Qv (v (z, m)) ≤ ∑ t ∈ range 3, 2 * xp t * rho t ^ 2 * if t % 2 = ↑m then 2 + 2 * bt t ^ 2 else 0
  rw [Qv_eq]; refine sum_le_sum fun t ht => ?_
  --> t : ℕ;  ht : t ∈ range 3  ⊢ 2 * xp t * rho t ^ 2 * ∑ z_1, (l0 t z_1 ⬝ᵥ v (z, m)) ^ 2 ≤ …
  have := (F.2.2.2.2.2.2.1.2 t (mem_range.1 ht)).1; gcongr
  --> this : 0 ≤ xp t  ⊢ ∑ z_1, (l0 t z_1 ⬝ᵥ v (z, m)) ^ 2 ≤ if t % 2 = ↑m then 2 + 2 * bt t ^ 2 else 0
  have e (y) : vc (t%2) y⬝ᵥv (z,m) = if y=z ∧ t%2=m then 1 else 0 := (congr_fun (a (z,m)) (y,⟨t%2,by omega⟩)).trans (by simp [Pi.single_apply,Fin.ext_iff])
  simp only [l0,sub_dotProduct,smul_dotProduct,e]
  --> ⊢ ∑ x, ((if x = z ∧ t % 2 = ↑m then 1 else 0) - bt t • if x + pj (1, 0) = z ∧ t % 2 = ↑m then 1 else 0) ^ 2 ≤ …
  by_cases h : t%2=m <;> simp [h]
  --> h : t % 2 = ↑m
  --> ⊢ ∑ x, ((if x = z then 1 else 0) - if x + pj (1, 0) = z then bt t else 0) ^ 2 ≤ 2 + 2 * bt t ^ 2
  refine (sum_le_sum (g:=fun y => (if y=z then 2 else 0)+if y+pj (1,0)=z then 2*bt t^2 else 0) fun y _ => ?_).trans (by simp [sum_add_distrib,← eq_sub_iff_add_eq])
  --> y : Gp n;  x✝ : y ∈ univ
  --> ⊢ ((if y = z then 1 else 0) - if y + pj (1, 0) = z then bt t else 0) ^ 2 ≤ (if y = z then 2 else 0) + if y + pj (1, 0) = z then 2 * bt t ^ 2 else 0
  split_ifs <;> nlinarith [sq_nonneg (1+bt t)]
def Dp (z : Gp n) := V2 (vc 0 z) (vc 1 z)
lemma walls (F : Facts) {u : Ix n → ℝ} (h : ∀ c, ll c⬝ᵥu< rho c.2.1*wall c.2.1) (z) : ‖Dp z u‖≤200 ∧ |Dp z u 1|<38.09*√3 ∧ Dp z u 0-Dp (z+pj (1,0)) u 0<76.18 := by
  have this (t : Fin 3) : |l0 t z⬝ᵥu|<wall t := by
    have p := (F.2.2.2.2.2.2.1.2 t t.2).2.1
    --> p : 0 < rho ↑t
    have a := h (z,t,true); have b := h (z,t,false); simp [ll] at a b
    --> a : rho ↑t * l0 (↑t) z ⬝ᵥ u < rho ↑t * wall ↑t;  b : -(rho ↑t * l0 (↑t) z ⬝ᵥ u) < rho ↑t * wall ↑t
    rw [abs_lt]; /-> ⊢ -wall ↑t < l0 (↑t) z ⬝ᵥ u ∧ l0 (↑t) z ⬝ᵥ u < wall ↑t -/ constructor <;> nlinarith
  have a := (le_abs_self _).trans_lt (this 0); have b := this 1; have c := this 2
  --> a : l0 (↑0) z ⬝ᵥ u < wall ↑0;  b : |l0 (↑1) z ⬝ᵥ u| < wall ↑1;  c : |l0 (↑2) z ⬝ᵥ u| < wall ↑2
  simp [l0,bt,wall,show (1.0:ℝ)=1 by norm_num] at a b c
  --> a : vc 0 z ⬝ᵥ u - vc 0 (z + pj (1, 0)) ⬝ᵥ u < 76.18;  b : |vc 1 z ⬝ᵥ u| < 38.09 * √3
  --> c : |vc 0 z ⬝ᵥ u| < 150
  refine ⟨le_of_sq_le_sq ?_ (by norm_num),b,a⟩
  --> ⊢ ‖Dp z u‖ ^ 2 ≤ 200 ^ 2
  rw [nsq,← sq_abs,← sq_abs (Dp z u 1)]; change |vc 0 z⬝ᵥu|^2+|vc 1 z⬝ᵥu|^2≤_
  --> ⊢ |vc 0 z ⬝ᵥ u| ^ 2 + |vc 1 z ⬝ᵥ u| ^ 2 ≤ 200 ^ 2
  grw [b,c]; /-> ⊢ 150 ^ 2 + (38.09 * √3) ^ 2 ≤ 200 ^ 2 -/ norm_num [mul_pow]
abbrev Tr (f : Rg (Ix n → ℝ)) := Trial ll (fun c => rho c.2.1*wall c.2.1) (fun c => xp c.2.1) f
lemma tpair (F : Facts) (n1 : 200≤n) {f : Rg (Ix n → ℝ)} (t : Tr f) (z y : Gp n) {d a} (e : y=z+pj d) (h : d∈Bx (n-40)) (d0 : d≠0) (a0 : 0<a) :
    ∫ u, G a (Rz d+(Dp y u-Dp z u))*(f*f) u ≤ FF d a*II (f*f) := by
  obtain ⟨d1,x⟩ := F.2.2.2.2.2.2.1
  --> d1 : 2 * dl < 1
  --> x : ∀ t < 3, 0 ≤ xp t ∧ 0 < rho t ∧ 0 < rho t * wall t - 2.001 ∧ 0 < lvar t ∧ mil (lvar t) (rho t * wall t - 2.001) ≤ xp t * (1 - dl)
  have x0 (c : Cx n) := (x _ c.2.1.2).1
  --> x0 : ∀ (c : Cx n), 0 ≤ xp ↑c.2.1
  obtain ⟨S,-,s,s'⟩ := nbr F y; obtain ⟨T,-,r,r'⟩ := nbr F z
  --> S : Finset (Cx n);  s : ∀ (v : Ix n → ℝ), Spt y v → Lv ll S v;  s' : ∑ c ∈ S, xp ↑c.2.1 ≤ dl
  --> T : Finset (Cx n);  r : ∀ (v : Ix n → ℝ), Spt z v → Lv ll T v;  r' : ∑ c ∈ T, xp ↑c.2.1 ≤ dl
  have g (m k) : (vc m y-vc m z)⬝ᵥ(vc k y-vc k z)=Gr m k d := by
    simp only [sub_dotProduct,dotProduct_sub,vdot0 n1,vdot n1 m k z y d e h,vdot n1 m k y z (-d) (by simp [e]) (by simp [mBx] at h ⊢; omega)]; simp [Gr_eq,DZ]; /-> ⊢ dz m k 0 0 - dz m k ↑d.1 ↑d.2 - (dz m k (-↑d.1) (-↑d.2) - dz m k 0 0) = 2 * dz m k 0 0 - dz m k ↑d.1 ↑d.2 - dz m k (-↑d.1) (-↑d.2) -/ ring
  have l (m) (h : m<2) : Lv ll (S∪T) (vc m y-vc m z) := fun c a p q => by
    --> a0 : 0 < a✝;  m : ℕ;  h : m < 2;  c : Cx n;  a : Ix n;  p : (vc m y - vc m z) a ≠ 0;  q : ll c a ≠ 0
    --> ⊢ c ∈ S ∪ T
    by_cases k : vc m y a=0
    --> k : vc m y a = 0
    · exact mem_union_right _ (r _ (vS h z) c a (by simpa [k] using p) q)
    --> k : ¬vc m y a = 0
    exact mem_union_left _ (s _ (vS h y) c a k q)
  have q (m) (h : m<2) : Qv (vc m y-vc m z)≤2*Qv (vc m y)+2*Qv (vc m z) := by
    simp only [Qv,Finset.mul_sum,← sum_add_distrib,dotProduct_sub]; gcongr 1 with c
    --> c : Cx n;  a✝ : c ∈ univ
    --> ⊢ xp ↑c.2.1 * (ll c ⬝ᵥ vc m y - ll c ⬝ᵥ vc m z) ^ 2 ≤ 2 * (xp ↑c.2.1 * (ll c ⬝ᵥ vc m y) ^ 2) + 2 * (xp ↑c.2.1 * (ll c ⬝ᵥ vc m z) ^ 2)
    linarith [mul_nonneg (x0 c) (sq_nonneg (ll c⬝ᵥvc m y+ll c⬝ᵥvc m z))]
  simp +contextual only [Qvc n1] at q
  --> q : ∀ m < 2, Qv (vc m y - vc m z) ≤ 2 * Qm m + 2 * Qm m
  have := t.pair (K:=Kc) (Rz d) a0 (l 0 two_pos) (l 1 one_lt_two) (by linarith [sum_union_inter (s₁:=S) (s₂:=T) (f:=fun c => xp c.2.1),sum_nonneg (s:=S∩T) fun c _ => x0 c]) d1 (by
    --> ⊢ (1 / (1 - 2 * dl) - 1) * ((vc 0 y - vc 0 z) ⬝ᵥ (vc 0 y - vc 0 z) + (vc 1 y - vc 1 z) ⬝ᵥ (vc 1 y - vc 1 z)) + 4 * (∑ c, xp ↑c.2.1 * (ll c ⬝ᵥ (vc 0 y - vc 0 z)) ^ 2 + ∑ c, xp ↑c.2.1 * (ll c ⬝ᵥ (vc 1 y - vc 1 z)) ^ 2) ≤ Kc
    rw [g,g,← Qv,← Qv,← lam,Kc]; /-> ⊢ (lam - 1) * (Gr 0 0 d + Gr 1 1 d) + 4 * (Qv (vc 0 y - vc 0 z) + Qv (vc 1 y - vc 1 z)) ≤ (lam - 1) * rp 2 + 16 * (Qm 0 + Qm 1) -/ nlinarith [(Grp F d0).2.2,(Ub F).1,q 0 two_pos,q 1 one_lt_two])
  --> this : ∫ (u : Ix n → ℝ), G a (Rz d + V2 (vc 0 y - vc 0 z) (vc 1 y - vc 1 z) u) * (f * f) u ≤ (1 / (1 - 2 * dl) * EG ((vc 0 y - vc 0 z) ⬝ᵥ (vc 0 y - vc 0 z)) ((vc 0 y - vc 0 z) ⬝ᵥ (vc 1 y - vc 1 z)) ((vc 1 y - vc 1 z) ⬝ᵥ (vc 1 y - vc 1 z)) ((Rz d).ofLp 0) ((Rz d).ofLp 1) a + (Kc * a - (1 / (1 - 2 * dl) - 1)) * G a (Rz d)) * II (f * f)
  have v (u) : Dp y u-Dp z u=V2 (vc 0 y-vc 0 z) (vc 1 y-vc 1 z) u := by ext i; /-> i : Fin 2  ⊢ (Dp y u - Dp z u).ofLp i = (V2 (vc 0 y - vc 0 z) (vc 1 y - vc 1 z) u).ofLp i -/ fin_cases i <;> simp [Dp,V2]
  simpa only [g,v,FF,Ec,d0,if_false,sub_zero,lam] using this
def zz (p : Fin n × Fin n) : Z2 := (p.1,p.2)
lemma pz_bij : Function.Bijective fun p : Fin n × Fin n => (pj (zz p) : Gp n) := (Fintype.bijective_iff_injective_and_card _).2 ⟨fun p q e => by
  --> ⊢ p = q
  have := (pj_inj (by simp only [zz]; omega)).1 e
  --> this : zz p = zz q
  simpa [zz,Prod.ext_iff,Fin.ext_iff] using this,by simp⟩
def Ordd (x : Fin n × Fin n → Space) := (∀ p, |x p 1-38.09*√3*p.2|<38.09*√3) ∧ ∀ r, StrictMono fun c => x (c,r) 0
lemma ord_un {x : Fin n × Fin n → Space} {σ : Fin n × Fin n → Fin n × Fin n} (s : ∀ p, (σ p).2.1%2=p.2.1%2) (a : Ordd x) (b : Ordd (x ∘ σ)) (p) : σ p=p := by
  have r (p) : (σ p).2=p.2 := by
    have a := abs_lt.1 (a.1 (σ p)); have b := abs_lt.1 (b.1 p); have q : 0<√3 := by positivity
    --> a : -(38.09 * √3) < (x (σ p)).ofLp 1 - 38.09 * √3 * ↑↑(σ p).2 ∧ (x (σ p)).ofLp 1 - 38.09 * √3 * ↑↑(σ p).2 < 38.09 * √3
    --> b : -(38.09 * √3) < ((x ∘ σ) p).ofLp 1 - 38.09 * √3 * ↑↑p.2 ∧ ((x ∘ σ) p).ofLp 1 - 38.09 * √3 * ↑↑p.2 < 38.09 * √3
    dsimp at b
    --> b : -(38.09 * √3) < (x (σ p)).ofLp 1 - 38.09 * √3 * ↑↑p.2 ∧ (x (σ p)).ofLp 1 - 38.09 * √3 * ↑↑p.2 < 38.09 * √3
    have : ((σ p).2:ℝ)<p.2+2 ∧ (p.2:ℝ)<(σ p).2+2 := by constructor <;> nlinarith
    norm_cast at this; have := s p; /-> this✝ : ↑(σ p).2 < ↑p.2 + 2 ∧ ↑p.2 < ↑(σ p).2 + 2;  this : ↑(σ p).2 % 2 = ↑p.2 % 2 -/ omega
  have e (c) : ((σ (c,p.2)).1,p.2)=σ (c,p.2) := Prod.ext rfl (r (c,p.2)).symm
  have m : StrictMono fun c => (σ (c,p.2)).1 := fun c d h => (a.2 p.2).lt_iff_lt.1 (by simp only [e]; /-> c d : Fin n;  h : c < d  ⊢ (x (σ (c, p.2))).ofLp 0 < (x (σ (d, p.2))).ofLp 0 -/ exact b.2 p.2 h)
  exact Prod.ext m.apply_eq (r p)
lemma ord_of (F : Facts) {u : Ix n → ℝ} (h : ∀ c, ll c⬝ᵥu< rho c.2.1*wall c.2.1) : Ordd fun p : Fin n × Fin n => Ep (zt p)+Dp (pj (zz p)) u := by
  refine ⟨fun p => by simpa [Ep1,zt] using (walls F h _).2.1,fun r => ?_⟩
  --> r : Fin n  ⊢ StrictMono fun c => ((fun p => Ep (zt p) + Dp (pj (zz p)) u) (c, r)).ofLp 0
  obtain ⟨k,rfl⟩ := Nat.exists_eq_add_one_of_ne_zero (NeZero.ne n)
  --> k : ℕ;  u : Ix (k + 1) → ℝ;  h : ∀ (c : Cx (k + 1)), ll c ⬝ᵥ u < rho ↑c.2.1 * wall ↑c.2.1
  --> r : Fin (k + 1)
  refine Fin.strictMono_iff_lt_succ.2 fun c => ?_
  --> c : Fin k
  --> ⊢ (… (c.castSucc, r)).ofLp 0 < ((fun p => Ep (zt p) + Dp (pj (zz p)) u) (c.succ, r)).ofLp 0
  have := (walls F h (pj (zz (c.castSucc,r)))).2.2
  --> this : (Dp (pj (zz (c.castSucc, r))) u).ofLp 0 - (Dp (pj (zz (c.castSucc, r)) + pj (1, 0)) u).ofLp 0 < 76.18
  rw [← map_add] at this; simp [Ep0,zt,zz] at this ⊢; /-> this : (Dp (pj (↑↑c, ↑↑r)) u).ofLp 0 - (Dp (pj (↑↑c + 1, ↑↑r)) u).ofLp 0 < 76.18  ⊢ 76.18 * ↑↑c + 38.09 * ↑↑r + (Dp (pj (↑↑c, ↑↑r)) u).ofLp 0 < 76.18 * (↑↑c + 1) + 38.09 * ↑↑r + (Dp (pj (↑↑c + 1, ↑↑r)) u).ofLp 0 -/ linarith
theorem state (F : Facts) (n1 : 1000≤n) (e : Fin (n^2) ≃ Fin n × Fin n) : ∃ g : Rg (Cf (n^2)), HasCompactSupport g ∧ (∀ x, 0≤g x) ∧ 0<II (g*g) ∧
    (∀ x, g x≠0 → Ordd (x ∘ e.symm) ∧ ∀ i, ‖x i-Ep (zt (e i))‖≤200) ∧ KK g g≤n^2*kin*II (g*g) ∧
    ∀ s>0, ∀ M, (∀ S, ∑ d∈S, FF d (s^2)≤M) → ∫ x, 2*PP s x*(g*g) x ≤ (n^2*M+32/s^4)*II (g*g) := by
  have n2 : 200≤n := by omega
  obtain ⟨d1,x⟩ := F.2.2.2.2.2.2.1
  --> d1 : 2 * dl < 1
  --> x : ∀ t < 3, 0 ≤ xp t ∧ 0 < rho t ∧ 0 < rho t * wall t - 2.001 ∧ 0 < lvar t ∧ mil (lvar t) (rho t * wall t - 2.001) ≤ xp t * (1 - dl)
  obtain ⟨bi,v,hv,kv⟩ := Aminv F n2
  --> bi : Function.Bijective Am.mulVec;  v : Ix n → Ix n → ℝ;  hv : ∀ (j : Ix n), Am *ᵥ v j = Pi.single j 1
  --> kv : ∀ (z : Gp n), ∑ m, (v (z, m) ⬝ᵥ v (z, m) / 4 + Qv (v (z, m))) ≤ kin
  obtain ⟨z,hz⟩ : ∃ z : Fin (n^2) ≃ Gp n, ∀ i, z i=pj (zz (e i)) := ⟨e.trans (.ofBijective _ pz_bij),fun _ => rfl⟩
  obtain ⟨L,hL⟩ : ∃ L : (Ix n → ℝ) ≃L[ℝ] Cf (n^2), ∀ u i m, L u i m=(Am*ᵥu) (z i,m) :=
    ⟨((LinearEquiv.ofBijective Am.mulVecLin bi).trans (⟨⟨⟨fun x i => .toLp 2 fun m => x (z i,m),fun _ _ => rfl⟩,fun _ _ => rfl⟩,fun x p => x (z.symm p.1) p.2,fun _ => by simp,fun _ => by simp⟩ : (Ix n → ℝ) ≃ₗ[ℝ] Cf (n^2))).toContinuousLinearEquiv,fun _ _ _ => rfl⟩
  have La (u i) : L u i=Dp (z i) u := by ext m; rw [hL]; /-> m : Fin 2  ⊢ (Am *ᵥ u) (z i, m) = (Dp (z i) u).ofLp m -/ fin_cases m <;> rfl
  obtain ⟨f,t⟩ : ∃ f : Rg (Ix n → ℝ), Tr f := exTrial _ _ _ (fun c => (x _ c.2.1.2).1) (δ:=dl) (by linarith) (fun c => (nbr F c.1).imp fun T h => ⟨h.1 _,h.2.1 _ (lS c),h.2.2⟩) (fun c => by
    --> c : Cx n
    --> ⊢ 0 < rho ↑c.2.1 * wall ↑c.2.1 - 2.001 ∧ 0 < ll c ⬝ᵥ ll c ∧ mills (ll c ⬝ᵥ ll c) (rho ↑c.2.1 * wall ↑c.2.1 - 2.001) ≤ xp ↑c.2.1 * (1 - dl)
    have : ll c⬝ᵥll c=lvar c.2.1 := by
      rw [ll,smul_dotProduct,dotProduct_smul]; nth_rw 2 [l0]
      --> ⊢ (if c.2.2 = true then rho ↑c.2.1 else -rho ↑c.2.1) • (if c.2.2 = true then rho ↑c.2.1 else -rho ↑c.2.1) • (l0 (↑c.2.1) c.1 ⬝ᵥ (vc (↑c.2.1 % 2) c.1 - bt ↑c.2.1 • vc (↑c.2.1 % 2) (c.1 + pj (1, 0)))) = lvar ↑c.2.1
      rw [dotProduct_sub,dotProduct_smul,ldot n2 _ _ _ _ 0 (by simp) (by simp [mBx]),ldot n2 _ _ _ _ (1,0) rfl (by simp [mBx]; omega)]; /-> ⊢ … • … • (ld (↑c.2.1) (↑c.2.1 % 2) ↑0.1 ↑0.2 - bt ↑c.2.1 • ld (↑c.2.1) (↑c.2.1 % 2) ↑(1, 0).1 ↑(1, 0).2) = lvar ↑c.2.1 -/ split_ifs <;> simp [lvar] <;> ring
    rw [this]; exact (x _ c.2.1.2).2.2) (.prodCongr (.refl _) (.prodCongr (.refl _) Equiv.boolNot)) (by rintro ⟨z,t,_|_⟩ <;> simp [ll])
    ⟨_,(isCompact_closedBall 0 200).image L.symm.continuous,fun u h => ⟨L u,mem_closedBall_zero_iff.2 ((pi_norm_le_iff_of_nonneg (by simp)).2 fun i => La u i ▸ (walls F h _).1),by simp⟩⟩
  let R : Cf (n^2) := fun i => Ep (zt (e i))
  obtain ⟨g,c,c0,cs,ga,gd,I⟩ := transfer L R f t.cs
  --> g : Rg (Cf (n ^ 2));  c : ℝ;  c0 : c > 0;  cs : HasCompactSupport ⇑g
  --> ga : ∀ (u : Ix n → ℝ), g (R + L u) = f u
  --> gd : ∀ (u v : Ix n → ℝ), ((dd (L v)) g) (R + L u) = ((dd v) f) u
  --> I : ∀ (h : Cf (n ^ 2) → ℝ), ∫ (x : Cf (n ^ 2)), h x = c * ∫ (u : Ix n → ℝ), h (R + L u)
  have su : Function.Surjective (R+L ·) := (add_left_surjective R).comp L.surjective
  have sg := Sz.of cs; have sf := Sz.of t.cs
  --> sg : Sz g;  sf : Sz f
  have Z : II (g*g)=c*II (f*f) := by rw [(sg.l _).eq,I,(sf.l _).eq]; /-> ⊢ c * ∫ (u : Ix n → ℝ), (g * g) (R + L u) = c * ∫ (x : Ix n → ℝ), (f * f) x -/ simp [ga]
  have z0 := t.z
  --> z0 : 0 < II (f * f)
  refine ⟨g,cs,su.forall.2 fun u => ga u ▸ t.p u,by rw [Z]; positivity,su.forall.2 fun u h => ?_,?_,fun s s0 M hM => ?_⟩
  --> u : Ix n → ℝ;  h : g (R + L u) ≠ 0
  --> ⊢ Ordd ((R + L u) ∘ ⇑e.symm) ∧ ∀ (i : Fin (n ^ 2)), ‖(R + L u) i - Ep (zt (e i))‖ ≤ 200
  · have h := t.su u (ga u ▸ h)
    --> h : ∀ (c : Cx n), ll c ⬝ᵥ u < rho ↑c.2.1 * wall ↑c.2.1
    exact ⟨by simpa [Function.comp_def,R,La,hz] using ord_of F h,fun i => by simpa [R,La] using (walls F h _).1⟩
  --> ⊢ KK g g ≤ ↑n ^ 2 * kin * II (g * g)
  · refine (sum_le_sum (g:=fun _ => c*(kin*II (f*f))) fun i _ => ?_).trans (by simp [Z]; /-> ⊢ ↑n ^ 2 * (c * (kin * II (f * f))) ≤ ↑n ^ 2 * kin * (c * II (f * f)) -/ linarith)
    --> i : Fin (n ^ 2);  x✝ : i ∈ univ
    --> ⊢ ∑ m, II ((dp i (e2 m)) g * (dp i (e2 m)) g) ≤ c * (kin * II (f * f))
    grw [← kv (z i)]; rw [Finset.sum_mul,Finset.mul_sum]; gcongr with m
    --> m : Fin 2;  a✝ : m ∈ univ
    --> ⊢ II ((dp i (e2 m)) g * (dp i (e2 m)) g) ≤ c * ((v (z i, m) ⬝ᵥ v (z i, m) / 4 + Qv (v (z i, m))) * II (f * f))
    have : Pi.single i (e2 m)=L (v (z i,m)) := by ext j k; rw [hL,hv]; /-> j : Fin (n ^ 2);  k : Fin 2  ⊢ (Pi.single i (e2 m) j).ofLp k = Pi.single (z i, m) 1 (z j, k) -/ by_cases h : j=i <;> simp [h,e2,Pi.single_apply]
    rw [dp,this,((sg.d _).l _).eq,I]; gcongr
    --> ⊢ ∫ (u : Ix n → ℝ), ((dd (L (v (z i, m)))) g * (dd (L (v (z i, m)))) g) (R + L u) ≤ … * II (f * f)
    refine le_trans ?_ (t.k _); rw [((sf.d _).l _).eq]; /-> ⊢ … ≤ ∫ (x : Ix n → ℝ), ((dd (v (z i, m))) f * (dd (v (z i, m))) f) x -/ simp [gd]
  --> s : ℝ;  s0 : s > 0;  M : ℝ;  hM : ∀ (S : Finset Z2), ∑ d ∈ S, FF d (s ^ 2) ≤ M
  have n3 : (1000:ℝ)≤n := mod_cast n1
  have P (i j) := t.i (g:=fun u => if i=j then 0 else G (s^2) ((R+L u) i-(R+L u) j)) (by split_ifs <;> fun_prop)
  --> P : ∀ (i j : Fin (n ^ 2)), HV (fun u => (if i = j then 0 else G (s ^ 2) ((R + L u) i - (R + L u) j)) * (f * f) u) (∫ (u : Ix n → ℝ), (if i = j then 0 else G (s ^ 2) ((R + L u) i - (R + L u) j)) * (f * f) u)
  rw [I,Z,mul_left_comm]; gcongr
  --> ⊢ ∫ (u : Ix n → ℝ), 2 * PP s (R + L u) * (g * g) (R + L u) ≤ (↑n ^ 2 * M + 32 / s ^ 4) * II (f * f)
  rw [((HI.all fun i => HI.all (P i)).to (fun u => by
    --> u : Ix n → ℝ
    --> ⊢ ∑ i, ∑ i_1, (if i = i_1 then 0 else G (s ^ 2) ((R + L u) i - (R + L u) i_1)) * (f * f) u = …
    simp only [← Finset.sum_mul,Rg.mul_a,ga]; congr 1
    --> ⊢ (∑ i, ∑ i_1, if i = i_1 then 0 else G (s ^ 2) ((R + L u) i - (R + L u) i_1)) = 2 * PP s (R + L u)
    rw [pairs _ fun i j => by rw [G_comm]; simp only [eq_comm]]; simp only [if_true,sum_const_zero,add_zero,PP]; congr! 3 with i _ j m; exact if_neg (mem_Iio.1 m).ne') rfl).2]
  --> ⊢ ∑ i, ∑ i_1, ∫ (u : Ix n → ℝ), (if i = i_1 then 0 else G (s ^ 2) ((R + L u) i - (R + L u) i_1)) * (f * f) u ≤ …
  refine (sum_le_sum (g:=fun _ => (M+n^2*(32/(s^4*n^4)))*II (f*f)) fun i _ => (sum_le_sum (g:=fun j => (FF (zz (e i)-zz (e j)) (s^2)+32/(s^4*n^4))*II (f*f)) fun j _ => ?_).trans ?_).trans (by simp; field_simp; /-> ⊢ ↑n ^ 2 * M * s ^ 4 + 32 ≤ ↑n ^ 2 * M * s ^ 4 + 32 -/ rfl)
  swap
  --> i : Fin (n ^ 2);  x✝ : i ∈ univ
  --> ⊢ ∑ i_1, (FF (zz (e i) - zz (e i_1)) (s ^ 2) + 32 / (s ^ 4 * ↑n ^ 4)) * II (f * f) ≤ (M + ↑n ^ 2 * (32 / (s ^ 4 * ↑n ^ 4))) * II (f * f)
  · rw [← Finset.sum_mul,sum_add_distrib]; gcongr
    --> ⊢ ∑ x, FF (zz (e i) - zz (e x)) (s ^ 2) ≤ M
    · rw [← sum_image (f:=(FF · (s^2))) (g:=fun j => zz (e i)-zz (e j)) fun a _ b _ h => z.injective (by rw [hz,hz,sub_right_injective h])]; /-> ⊢ ∑ x ∈ image (fun j => zz (e i) - zz (e j)) univ, FF x (s ^ 2) ≤ M -/ apply hM
    --> ⊢ ∑ x, 32 / (s ^ 4 * ↑n ^ 4) ≤ ↑n ^ 2 * (32 / (s ^ 4 * ↑n ^ 4))
    simp
  --> i : Fin (n ^ 2);  x✝¹ : i ∈ univ;  j : Fin (n ^ 2);  x✝ : j ∈ univ
  --> ⊢ ∫ (u : Ix n → ℝ), (if i = j then 0 else G (s ^ 2) ((R + L u) i - (R + L u) j)) * (f * f) u ≤ (FF (zz (e i) - zz (e j)) (s ^ 2) + 32 / (s ^ 4 * ↑n ^ 4)) * II (f * f)
  have E (u) : (R+L u) i-(R+L u) j=Rz (zz (e i)-zz (e j))+(Dp (z i) u-Dp (z j) u) := by
    simp only [Pi.add_apply,La,add_sub_add_comm,R,← map_sub,Rz]; /-> ⊢ Ep (zt (e i) - zt (e j)) + (Dp (z i) u - Dp (z j) u) = Ep ![↑(zz (e i) - zz (e j)).1, ↑(zz (e i) - zz (e j)).2] + (Dp (z i) u - Dp (z j) u) -/ simp [zt,zz]
  have q : z i=z j+pj (zz (e i)-zz (e j)) := by simp [hz]
  generalize zz (e i)-zz (e j)=d at *
  --> d : Z2;  E : ∀ (u : Ix n → ℝ), (R + L u) i - (R + L u) j = Rz d + (Dp (z i) u - Dp (z j) u)
  --> q : z i = z j + pj d  ⊢ … ≤ (FF d (s ^ 2) + 32 / (s ^ 4 * ↑n ^ 4)) * II (f * f)
  have f0 := FF0 F d (pow_pos s0 2)
  --> f0 : 0 ≤ FF d (s ^ 2)
  by_cases ij : i=j
  --> ij : i = j
  · simp [ij]; /-> ⊢ 0 ≤ (FF d (s ^ 2) + 32 / (s ^ 4 * ↑n ^ 4)) * II (f * f) -/ positivity
  --> ij : ¬i = j
  by_cases b : d∈Bx (n-40)
  --> b : d ∈ Bx (n - 40)
  · simp only [ij,if_false,E]
    --> ⊢ ∫ (u : Ix n → ℝ), G (s ^ 2) (Rz d + (Dp (z i) u - Dp (z j) u)) * (f * f) u ≤ …
    refine (tpair F n2 t _ _ q b (by rintro rfl; simp [ij] at q) (by positivity)).trans ?_
    --> ⊢ FF d (s ^ 2) * II (f * f) ≤ (FF d (s ^ 2) + 32 / (s ^ 4 * ↑n ^ 4)) * II (f * f)
    gcongr; simp; /-> ⊢ 0 ≤ 32 / (s ^ 4 * ↑n ^ 4) -/ positivity
  --> b : d ∉ Bx (n - 40)
  refine (P i j).le (t.one.mul _) fun u => ?_
  --> u : Ix n → ℝ  ⊢ … ≤ … * (f * f) u
  by_cases k : f u=0
  --> k : f u = 0
  · simp [k]
  --> k : ¬f u = 0
  refine mul_le_mul_of_nonneg_right (le_add_of_nonneg_of_le f0 ?_) (mul_self_nonneg _)
  --> ⊢ (if i = j then 0 else G (s ^ 2) ((R + L u) i - (R + L u) j)) ≤ 32 / (s ^ 4 * ↑n ^ 4)
  have w := fun y => (walls F (t.su u k) y).1
  --> w : ∀ (y : Gp n), ‖Dp y u‖ ≤ 200
  have r := Rz_lo b; rw [Nat.cast_sub (by omega)] at r; push_cast at r
  --> r : 4000 * (↑n - 40 + 1) ^ 2 ≤ ‖Rz d‖ ^ 2
  have r : n+400≤‖Rz d‖ := le_of_sq_le_sq (by nlinarith) (norm_nonneg _)
  have : n≤‖Rz d+(Dp (z i) u-Dp (z j) u)‖ := by linarith [norm_le_add_norm_add (Rz d) (Dp (z i) u-Dp (z j) u),norm_sub_le (Dp (z i) u) (Dp (z j) u),w (z i),w (z j)]
  rw [if_neg ij,E,G,neg_mul,Real.exp_neg]; grw [← this,← pow_div_factorial_le_exp _ (by positivity) 2]; field_simp; /-> ⊢ ↑(Nat.factorial 2) ≤ 32 -/ norm_num
lemma spins (m : ℕ) : ∃ e : Fin ((m*2)^2) ≃ Fin (m*2) × Fin (m*2), ∀ i, (e i).2.1%2=0 ↔ i.1<(m*2)^2/2 := by
  let a : Fin 2 × Fin (m*2) × Fin m ≃ Fin ((m*2)^2) := ((Equiv.prodCongr (.refl _) finProdFinEquiv).trans finProdFinEquiv).trans (finCongr (by ring))
  refine ⟨a.symm.trans (((Equiv.prodComm _ _).trans (Equiv.prodAssoc _ _ _)).trans (.prodCongr (.refl _) finProdFinEquiv)),a.surjective.forall.2 fun ⟨s,p⟩ => ?_⟩
  --> x✝ : Fin 2 × Fin (m * 2) × Fin m;  s : Fin 2;  p : Fin (m * 2) × Fin m
  --> ⊢ ↑((a.symm.trans (((Equiv.prodComm (Fin 2) (Fin (m * 2) × Fin m)).trans (Equiv.prodAssoc (Fin (m * 2)) (Fin m) (Fin 2))).trans ((Equiv.refl (Fin (m * 2))).prodCongr finProdFinEquiv))) (a (s, p))).2 % 2 = 0 ↔ ↑(a (s, p)) < (m * 2) ^ 2 / 2
  rw [Equiv.trans_apply,a.symm_apply_apply]
  --> ⊢ ↑(… (s, p)).2 % 2 = 0 ↔ ↑(a (s, p)) < (m * 2) ^ 2 / 2
  change (s.1+2*p.2.1)%2=0 ↔ (finProdFinEquiv p).1+m*2*m*s.1<_
  --> ⊢ (↑s + 2 * ↑p.2) % 2 = 0 ↔ ↑(finProdFinEquiv p) + m * 2 * m * ↑s < (m * 2) ^ 2 / 2
  have := (finProdFinEquiv p).2; have : (m*2)^2=2*(m*2*m) := by ring
  fin_cases s <;> dsimp only <;> omega
theorem upperF (F : Facts) : ¬Claim UPP := by
  intro cl
  --> cl : Claim UPP  ⊢ False
  obtain ⟨M,i,b⟩ := major F
  --> M : ℝ → ℝ
  --> i : HI (volume.restrict (Set.Ioi 1e-18)) M (∑ i ∈ range Ng, ebd i * (gv (i + 1) - gv i) + ctail / gv Ng)
  --> b : ∀ s > 1e-18, ∀ (S : Finset Z2), ∑ d ∈ S, FF d (s ^ 2) ≤ M s + Θ / s ^ 2
  have l := F.2.2.2.2.2.2.2.2.2.2.1
  --> l : kin / 2 + ci * ((∑ i ∈ range Ng, ebd i * (gv (i + 1) - gv i) + ctail / gv Ng) / 2 + 3e-9) < UPP
  obtain ⟨k,h⟩ := (cl.and (upV (half_pos (sub_pos.2 l)) i)).exists_forall_of_atTop
  --> k : ℕ
  obtain ⟨cl,u⟩ := h ((k+500)*2) (by omega)
  --> cl : ∀ (ψ : (Fin (((k + 500) * 2) ^ 2) → Space) → ℝ), IsState (((k + 500) * 2) ^ 2) (((k + 500) * 2) ^ 2 / 2) ψ → ↑((k + 500) * 2) ^ 2 * UPP ≤ energy (coulomb ((k + 500) * 2)) ψ
  obtain ⟨e,he⟩ := spins (k+500)
  --> e : Fin (((k + 500) * 2) ^ 2) ≃ Fin ((k + 500) * 2) × Fin ((k + 500) * 2)
  --> he : ∀ (i : Fin (((k + 500) * 2) ^ 2)), ↑(e i).2 % 2 = 0 ↔ ↑i < ((k + 500) * 2) ^ 2 / 2
  have n1 : 1000≤(k+500)*2 := by omega
  generalize (k+500)*2=n at *
  --> n : ℕ
  --> cl : ∀ (ψ : (Fin (n ^ 2) → Space) → ℝ), IsState (n ^ 2) (n ^ 2 / 2) ψ → ↑n ^ 2 * UPP ≤ energy (coulomb n) ψ
  --> e : Fin (n ^ 2) ≃ Fin n × Fin n;  he : ∀ (i : Fin (n ^ 2)), ↑(e i).2 % 2 = 0 ↔ ↑i < n ^ 2 / 2
  --> n1 : 1000 ≤ n
  have : NeZero n := ⟨by omega⟩
  obtain ⟨g,cs,p,z,su,K,P⟩ := state F n1 e
  --> g : Rg (Cf (n ^ 2));  cs : HasCompactSupport ⇑g;  p : ∀ (x : Cf (n ^ 2)), 0 ≤ g x;  z : 0 < II (g * g)
  --> su : ∀ (x : Cf (n ^ 2)), g x ≠ 0 → Ordd (x ∘ ⇑e.symm) ∧ ∀ (i : Fin (n ^ 2)), ‖x i - Ep (zt (e i))‖ ≤ 200
  --> K : KK g g ≤ ↑n ^ 2 * kin * II (g * g)
  --> P : ∀ s > 0, ∀ (M : ℝ), (∀ (S : Finset Z2), ∑ d ∈ S, FF d (s ^ 2) ≤ M) → ∫ (x : Cf (n ^ 2)), 2 * PP s x * (g * g) x ≤ (↑n ^ 2 * M + 32 / s ^ 4) * II (g * g)
  have A := antisym cl cs p z fun σ x s a b => Equiv.ext fun i => by
    --> σ : Equiv.Perm (Fin (n ^ 2));  x : Cf (n ^ 2)
    --> s : ∀ (i : Fin (n ^ 2)), ↑(σ i) < n ^ 2 / 2 ↔ ↑i < n ^ 2 / 2;  a : g x ≠ 0;  b : g (x ∘ ⇑σ) ≠ 0
    --> i : Fin (n ^ 2)  ⊢ σ i = 1 i
    simpa using ord_un (σ:=e ∘ σ ∘ e.symm) (fun p => by have a := he (σ (e.symm p)); rw [s,← he,e.apply_symm_apply] at a; dsimp; omega) (su _ a).1 (by simpa [Function.comp_def] using (su _ b).1) (e i)
  --> A : ↑n ^ 2 * UPP * II (g * g) ≤ KK g g / 2 + ∫ (x : Fin (n ^ 2) → Space), coulomb n x * (g * g) x
  have B := u e g cs (fun x h => (su x h).2) fun s h => P s (lt_trans (by norm_num) h) _ (b s h)
  --> B : ∫ (x : Fin (n ^ 2) → Space), coulomb n x * (g * g) x ≤ ↑n ^ 2 * (cI * ((∑ i ∈ range Ng, ebd i * (gv (i + 1) - gv i) + ctail / gv Ng) / 2 + 3e-9) + (UPP - (kin / 2 + ci * ((∑ i ∈ range Ng, ebd i * (gv (i + 1) - gv i) + ctail / gv Ng) / 2 + 3e-9))) / 2) * II (g * g)
  have := mul_lt_mul_of_pos_left l (show 0<(n:ℝ)^2*II (g*g) by positivity)
  --> this : ↑n ^ 2 * II (g * g) * (kin / 2 + ci * ((∑ i ∈ range Ng, ebd i * (gv (i + 1) - gv i) + ctail / gv Ng) / 2 + 3e-9)) < ↑n ^ 2 * II (g * g) * UPP
  rw [show ci=cI from rfl] at B this; /-> B : … ≤ ↑n ^ 2 * (… + (UPP - (kin / 2 + cI * …)) / 2) * II (g * g);  this : ↑n ^ 2 * II (g * g) * (kin / 2 + cI * …) < ↑n ^ 2 * II (g * g) * UPP -/ linarith
end
end
theorem main : Facts → Claim (-0.025378776) ∧ ¬Claim (-0.024257415) :=
  fun F => ⟨lowerF F, upperF F⟩
```
